# The maximum energy of BeHeH⁺ along a dilation: bounds proved in Lean

## Problem

I want rigorous lower and upper bounds on the maximum of E(t) over 0.83 ≤ t ≤ 1.2, in hartree, where E(t) is the ground-state energy of BeHeH⁺ (6 electrons). The nuclei are at t times the positions that the Lean file below lists in bohr. The Hamiltonian is the nonrelativistic Coulomb one, with point nuclei clamped at each geometry, and the energy includes their repulsion.

## Result

The exact value is between -17.98728 and -17.7691999. The bounds differ by 1.2% of the size of the lower one.

## The claim in Lean 4

```lean
import Mathlib

open MeasureTheory

abbrev Space := EuclideanSpace ℝ (Fin 3)

/-- `N` quantum particles: their masses, their potential energy, and a condition on their wave function. -/
structure Particles (N : ℕ) where
  mass : Fin N → ℝ
  potential : (Fin N → Space) → ℝ
  Allowed : ((Fin N → Space) → ℝ) → Prop

def Particles.IsState {N : ℕ} (S : Particles N) (ψ : (Fin N → Space) → ℝ) : Prop :=
  ContDiff ℝ (⊤ : ℕ∞) ψ ∧ HasCompactSupport ψ ∧ S.Allowed ψ ∧ ∫ x, ψ x ^ 2 = 1

noncomputable def kinetic {N : ℕ} (mass : Fin N → ℝ) (ψ : (Fin N → Space) → ℝ)
    (x : Fin N → Space) : ℝ :=
  ∑ i, ∑ k, fderiv ℝ ψ x (Pi.single i (EuclideanSpace.single k 1)) ^ 2 / (2 * mass i)

noncomputable def Particles.energy {N : ℕ} (S : Particles N) (ψ : (Fin N → Space) → ℝ) : ℝ :=
  ∫ x, (kinetic S.mass ψ x + S.potential x * ψ x ^ 2)

noncomputable def Particles.groundEnergy {N : ℕ} (S : Particles N) : ℝ :=
  sInf (S.energy '' {ψ | S.IsState ψ})

/-- The Pauli principle for electrons, of which the first `up` have spin up and the rest spin down. -/
def Pauli {N : ℕ} (up : ℕ) (ψ : (Fin N → Space) → ℝ) : Prop :=
  ∀ i j : Fin N, i ≠ j → (i.val < up ↔ j.val < up) → ∀ x, ψ (x ∘ Equiv.swap i j) = -ψ x

/-- The Coulomb energy of electrons at `x`, among nuclei given as (charge, position). -/
noncomputable def coulomb {N : ℕ} (nuclei : List (ℝ × Space)) (x : Fin N → Space) : ℝ :=
  ∑ i, ((∑ j ∈ Finset.Iio i, 1 / ‖x i - x j‖) - (nuclei.map fun n => n.1 / ‖x i - n.2‖).sum)

/-- The Coulomb repulsion of the nuclei, with each pair counted once. -/
noncomputable def nuclearRepulsion : List (ℝ × Space) → ℝ
  | [] => 0
  | n :: rest => (rest.map fun m => n.1 * m.1 / ‖n.2 - m.2‖).sum + nuclearRepulsion rest

/-- `N` electrons, `up` of them with spin up, among fixed nuclei. -/
noncomputable def molecule (N up : ℕ) (nuclei : List (ℝ × Space)) : Particles N where
  mass _ := 1
  potential x := coulomb nuclei x + nuclearRepulsion nuclei
  Allowed := Pauli up

/-- The same particles, with a further condition on their wave function. -/
def Particles.restrict {N : ℕ} (S : Particles N) (P : ((Fin N → Space) → ℝ) → Prop) : Particles N :=
  { S with Allowed := fun ψ => S.Allowed ψ ∧ P ψ }

/-- The same particles, with `V` added to their potential energy. -/
def Particles.perturb {N : ℕ} (S : Particles N) (V : (Fin N → Space) → ℝ) : Particles N :=
  { S with potential := fun x => S.potential x + V x }

/-- The energy levels, by the min-max principle. They are counted from 0, with multiplicity. -/
noncomputable def Particles.level {N : ℕ} (S : Particles N) (k : ℕ) : ℝ :=
  sInf {E | ∃ ψ : Fin (k + 1) → (Fin N → Space) → ℝ, ∀ c : Fin (k + 1) → ℝ, ∑ a, c a ^ 2 = 1 →
    S.IsState (∑ a, c a • ψ a) ∧ S.energy (∑ a, c a • ψ a) ≤ E}

noncomputable def mean {N : ℕ} (f ψ : (Fin N → Space) → ℝ) : ℝ :=
  ∫ x, f x * ψ x ^ 2

/-- The value of `A` in the ground state, or its least value if there are several: the lower limit of
`A ψ` as the energy of `ψ` tends to the lowest. -/
noncomputable def Particles.groundValue {N : ℕ} (S : Particles N) (A : ((Fin N → Space) → ℝ) → ℝ) : ℝ :=
  sSup {a | ∃ ε > 0, ∀ ψ, S.IsState ψ → S.energy ψ ≤ S.groundEnergy + ε → a ≤ A ψ}

/-- The nuclei, with their positions multiplied by `t`. -/
noncomputable def dilated (t : ℝ) (nuclei : List (ℝ × Space)) : List (ℝ × Space) :=
  nuclei.map fun n => (n.1, t • n.2)

noncomputable def nuclei : List (ℝ × Space) :=
  [(4, !₂[-0.492, 0.048, 0]), (1, !₂[-2.955, -0.105, 0]), (2, !₂[2.462, -0.044, 0])]

noncomputable def curve (t : ℝ) : ℝ :=
  (molecule 6 3 (dilated t nuclei)).groundEnergy

noncomputable def quantity : ℝ :=
  sSup (curve '' Set.Icc 0.83 1.2)

def Claim (bound : ℝ) : Prop :=
  bound ≤ quantity
```

## Numerical facts

These assertions were checked in ball arithmetic. The proof assumes them, as the proposition `Facts` about exact real numbers, with their definitions in the namespace `Numerics`. A body of `...` stands for an array in the certificate.

```python
# Left out here: 109 repetitive lines, which define qm_avg_inv, qm_avg_inv_sq, qm_avg_sq_div, qm_avg_inv_inv, qm_eliminate, qm_choices, qm_swap, qm_perms, qm_perm, qm_perm_sign, qm_gauss_derivative, qm_gauss_coefficient and more.

def uK(z: Nat) -> Nat: ...
def uT(z: Nat) -> Real: ...
def uE(z: Nat) -> Real: ...
def uC(z: Nat, a: Nat) -> Real: ...
def uA(z: Nat, a: Nat, i: Nat, j: Nat) -> Real: ...
def uS(z: Nat, a: Nat, i: Nat, k: Nat) -> Real: ...
uB = 17.7692
@table(uN(), 3, 3)
def uX(z: Nat, a: Nat, k: Nat) -> Real:
    return uT(z)*nX(a,k)
@table(uN())
def uR(z: Nat) -> Real:
    return sum(nZ(a)*nZ(b)/sqrt(sum((uX(z,a,k)-uX(z,b,k))**2 for k in range(3))) for a in range(3) for b in range(a))
def uBis(x: Real, k: Nat, n: Nat) -> Nat:
    return n if k == 0 else uBis(x, k-1, n if x < n+2**(k-1) else n+2**(k-1))
def uEnc(x: Real) -> Nat:
    return uBis(x/abs(x)*sqrt(sqrt(abs(x)))*67108864+1073741825.5, 31, 0)
def uDec(n: Nat) -> Real:
    x = (real(n)-1073741824)/67108864
    return x*x*x*abs(x)
def uPack(x: Real, y: Real) -> Nat:
    n = uEnc(x)*2147483648+uEnc(y)
    return n if x <= uDec(n//2147483648) and y <= uDec(n%2147483648) else 0
def uF(u: Real, p: Real) -> Real:
    return erf(sqrt(p/u))/sqrt(p) if 0.00000000000001 < p and 0 < u else qm_avg_inv(u,p)
@table(36, 6)
def uP(p: Nat, i: Nat) -> Nat:
    return qm_perm(6,3,p,i)
def uQ(S: Real, T: Real, V: Real, s: Real) -> Real:
    return S*(T+V*s+uB*s**2)
def uEl(z: Nat, a: Nat, b: Nat, p: Nat) -> Nat:
    @table(6,6)
    def K0(i: Nat, j: Nat) -> Real:
        return uA(z,a,i,j)+uA(z,b,uP(p,i),uP(p,j))
    @table(6)
    def r0(j: Nat) -> Real:
        return (real(1) if j == 0 else -K0(0,j))/K0(0,0)
    @table(6,6)
    def K1(i: Nat, j: Nat) -> Real:
        return r0(j) if i == 0 else K0(i,0)*r0(j) if j == 0 else K0(i,j)+K0(i,0)*r0(j)
    @table(6)
    def r1(j: Nat) -> Real:
        return (real(1) if j == 1 else -K1(1,j))/K1(1,1)
    @table(6,6)
    def K2(i: Nat, j: Nat) -> Real:
        return r1(j) if i == 1 else K1(i,1)*r1(j) if j == 1 else K1(i,j)+K1(i,1)*r1(j)
    @table(6)
    def r2(j: Nat) -> Real:
        return (real(1) if j == 2 else -K2(2,j))/K2(2,2)
    @table(6,6)
    def K3(i: Nat, j: Nat) -> Real:
        return r2(j) if i == 2 else K2(i,2)*r2(j) if j == 2 else K2(i,j)+K2(i,2)*r2(j)
    @table(6)
    def r3(j: Nat) -> Real:
        return (real(1) if j == 3 else -K3(3,j))/K3(3,3)
    … (15 more lines like those above)
    @table(6,3)
    def v(j: Nat, k: Nat) -> Real:
        return sum(uA(z,a,j,l)*uS(z,a,l,k)+uA(z,b,uP(p,j),uP(p,l))*uS(z,b,uP(p,l),k) for l in range(6))
    @table(6,3)
    def m(i: Nat, k: Nat) -> Real:
        return sum(K6(i,j)*v(j,k) for j in range(6))
    @table(6,3)
    def g(i: Nat, k: Nat) -> Real:
        return sum(uA(z,a,i,j)*(m(j,k)-uS(z,a,j,k)) for j in range(6))
    S = exp(sum((uS(z,a,i,k)-uS(z,b,uP(p,i),k))*g(i,k) for i in range(6) for k in range(3)))*sqrt(pi**6/(K0(0,0)*K1(1,1)*K2(2,2)*K3(3,3)*K4(4,4)*K5(5,5)))**3
    T = sum(3*sum(uA(z,a,i,j)*sum(K6(j,l)*uA(z,b,uP(p,i),uP(p,l)) for l in range(6)) for j in range(6))-2*sum(g(i,k)**2 for k in range(3)) for i in range(6))
    V = sum(sum(uF(K6(i,i)-K6(i,j)-K6(j,i)+K6(j,j),sum((m(i,k)-m(j,k))**2 for k in range(3))) for j in range(i))-sum(nZ(c)*uF(K6(i,i),sum((m(i,k)-uX(z,c,k))**2 for k in range(3))) for c in range(3)) for i in range(6))+uR(z)
    W = (real(1) if a == b else real(2))*uC(z,a)*uC(z,b)*qm_perm_sign(6,3,p)*S
    return uPack(uQ(W,T,V,uE(z)/uT(z)),uQ(W,T,V,uE(z+1)/uT(z)))
@table(uN(),124,124,36)
def uTab(z: Nat, a: Nat, b: Nat, p: Nat) -> Nat:
    return uEl(z,a,b,p) if a < uK(z) and b < a+1 else 0
assert all(0 < uTab(z,a,b,p) for z in range(uN()) for a in range(uK(z)) for b in range(a+1) for p in range(36))
assert all(all(uA(z,a,i,j) == uA(z,a,j,i) for i in range(6) for j in range(6)) and psd(6, lambda i,j: uA(z,a,i,j)-(0.00001 if i == j else 0)) for z in range(uN()) for a in range(uK(z)))
assert all(0 < uT(z) and sum(uDec(uTab(z,a,b,p)//2147483648) for a in range(uK(z)) for b in range(a+1) for p in range(36)) < 0 and sum(uDec(uTab(z,a,b,p)%2147483648) for a in range(uK(z)) for b in range(a+1) for p in range(36)) < 0 for z in range(uN()))
assert uE(0) <= 0.83 and 1.2 < uE(uN())
assert all(0 < uE(z) for z in range(uN()))

def oLog(e: Nat) -> Real: ...
def oAt(e: Nat) -> Nat: ...
def oD(e: Nat) -> Nat: ...
def oS(i: Nat) -> Nat: ...
def oL(i: Nat, k: Nat) -> Nat: ...
def oUp(i: Nat, k: Nat) -> Nat: ...
def oDn(i: Nat, k: Nat) -> Nat: ...
def oSph(i: Nat, j: Nat) -> Real: ...
def oRaw(a: Nat, c: Nat, j: Nat) -> Real: ...
def oP(p: Nat, i: Nat) -> Real: ...
def oLam(p: Nat, c: Nat) -> Real: ...
def oH(p: Nat, q: Nat) -> Real: ...
@table(51)
def oA(e: Nat) -> Real:
    return exp(oLog(e))
@table(3,3)
def oR(c: Nat, k: Nat) -> Real:
    return 0.83*nX(c,k)
def oC(e: Nat, k: Nat) -> Real:
    return oR(oAt(e),k)
@table(2,3)
def oY(c: Nat, k: Nat) -> Real:
    return (-2.0 if c == 0 else 1.6) if k == 0 else -0.02 if k == 1 else 0
@table(51,51,3)
def oM(e: Nat, f: Nat, k: Nat) -> Real:
    return (oA(e)*oC(e,k)+oA(f)*oC(f,k))/(oA(e)+oA(f))
@table(51,51,3,8,10,18)
def oX(e: Nat, f: Nat, k: Nat, i: Nat, j: Nat, t: Nat) -> Real:
    return 0 if i+j < t else ((0 if t == 0 else 1/(2*(oA(e)+oA(f)))*oX(e,f,k,i-1,j,t-1))+oA(f)*(oC(f,k)-oC(e,k))/(oA(e)+oA(f))*oX(e,f,k,i-1,j,t)+(t+1)*oX(e,f,k,i-1,j,t+1)) if i > 0 else ((0 if t == 0 else 1/(2*(oA(e)+oA(f)))*oX(e,f,k,i,j-1,t-1))+oA(e)*(oC(e,k)-oC(f,k))/(oA(e)+oA(f))*oX(e,f,k,i,j-1,t)+(t+1)*oX(e,f,k,i,j-1,t+1)) if j > 0 else exp(-(oA(e)*oA(f)/(oA(e)+oA(f)))*(oC(e,k)-oC(f,k))**2)
@table(3,51,51,17)
def oF(c: Nat, e: Nat, f: Nat, n: Nat) -> Real:
    return (-2*(oA(e)+oA(f)))**n*boys(n,(oA(e)+oA(f))*((oM(e,f,0)-oR(c,0))**2+(oM(e,f,1)-oR(c,1))**2+(oM(e,f,2)-oR(c,2))**2))
@table(3,51,51,3,17,17)
def oG(c: Nat, e: Nat, f: Nat, k: Nat, t: Nat, i: Nat) -> Real:
    return qm_gauss_coefficient(t,i,oM(e,f,k)-oR(c,k))
@table(3,51,51,17,17,17)
def oHC(c: Nat, e: Nat, f: Nat, t: Nat, u: Nat, v: Nat) -> Real:
    return sum(oG(c,e,f,0,t,i)*sum(oG(c,e,f,1,u,j)*sum(oG(c,e,f,2,v,k)*oF(c,e,f,i+j+k) for k in range(v+1)) for j in range(u+1)) for i in range(t+1)) if t+u+v <= oD(e)+oD(f)+2 else 0
def oCb(c: Nat, i: Nat, j: Nat, x: Nat, y: Nat, z: Nat) -> Real:
    e = oS(i)
    f = oS(j)
    return 2*pi/(oA(e)+oA(f))*sum(oX(e,f,0,oL(i,0),oL(j,0)+x,t)*sum(oX(e,f,1,oL(i,1),oL(j,1)+y,u)*sum(oX(e,f,2,oL(i,2),oL(j,2)+z,v)*oHC(c,e,f,t,u,v) for v in range(oL(i,2)+(oL(j,2)+z)+1)) for u in range(oL(i,1)+(oL(j,1)+y)+1)) for t in range(oL(i,0)+(oL(j,0)+x)+1))
@table(3,2279,2279)
def oRt(c: Nat, i: Nat, j: Nat) -> Real:
    x = oC(oS(j),0)-oR(c,0)
    y = oC(oS(j),1)-oR(c,1)
    return oCb(c,i,j,2,0,0)+oCb(c,i,j,0,2,0)+oCb(c,i,j,0,0,2)+2*x*oCb(c,i,j,1,0,0)+2*y*oCb(c,i,j,0,1,0)+(x**2+y**2)*oCb(c,i,j,0,0,0) if j <= i else 0
@table(3,844,844)
def oV(c: Nat, i: Nat, j: Nat) -> Real:
    return oCb(c,i,j,0,0,0)
@table(2279,2279)
def oO(i: Nat, j: Nat) -> Real:
    return prod(oX(oS(i),oS(j),k,oL(i,k),oL(j,k),0)*sqrt(pi/(oA(oS(i))+oA(oS(j)))) for k in range(3))
@table(2,844,844)
def oU(c: Nat, i: Nat, j: Nat) -> Real:
    return prod(qm_triple(oA(oS(i)),oC(oS(i),k),oL(i,k),oA(oS(j)),oC(oS(j),k),oL(j,k),-0.009,oY(c,k),0) for k in range(3))
@table(2279,844)
def oK(j: Nat, i: Nat) -> Real:
    return 0.53045*dl(i,j)-sum(real(oL(i,k))*(real(oL(i,k))-1)*dl(oDn(i,k),j)-2*oA(oS(i))*(2*real(oL(i,k))+1)*dl(i,j)+4*oA(oS(i))**2*dl(oUp(i,k),j) for k in range(3))/2
def oLo(i: Nat) -> Nat: ...
def oLen(i: Nat) -> Nat: ...
@table(10,331,844)
def oW(a: Nat, c: Nat, i: Nat) -> Real:
    return sum(oSph(i,oLo(i)+j)*oRaw(a,c,oLo(i)+j) for j in range(oLen(i)))
@table(3,331,2279)
def oKw(a: Nat, c: Nat, j: Nat) -> Real:
    return sum(oW(a,c,i)*oK(j,i) for i in range(844))
@table(3,91,2279)
def oKv(a: Nat, c: Nat, j: Nat) -> Real:
    return sum(oW(a+6,c,i)*oK(j,i) for i in range(844))
@table(3,331,2279)
def oh(a: Nat, c: Nat, j: Nat) -> Real:
    return oKw(a,c,j)-(oW(a+3,c,j) if j < 844 else 0)
@table(2,331,844)
def os(a: Nat, c: Nat, j: Nat) -> Real:
    return oW(9,c,j) if a == 0 else (sum(oLam(p,c)*oP(p,j) for p in range(58)) if j < 156 else 0)-oW(9,c,j)-sum(nZ(b)/7*oW(b+3,c,j) for b in range(3))
@table(3,2279,2279)
def oRs(c: Nat, i: Nat, j: Nat) -> Real:
    return oRt(c,i,j) if j <= i else oRt(c,j,i)
@table(3,2279,331)
def og_hh(a: Nat, i: Nat, d: Nat) -> Real:
    return sum(oRs(a,i,j)*oh(a,d,j) for j in range(2279))
@table(3,331,2279)
def oh_hh(a: Nat, d: Nat, i: Nat) -> Real:
    return og_hh(a,i,d)
@table(3,331,331)
def o_hh(a: Nat, c: Nat, d: Nat) -> Real:
    return sum(oh(a,c,i)*oh_hh(a,d,i) for i in range(2279))
@table(3,2279,331)
def og_hw(a: Nat, i: Nat, d: Nat) -> Real:
    return sum(oO(i,j)*oW(a,d,j) for j in range(844))
@table(3,331,2279)
def oh_hw(a: Nat, d: Nat, i: Nat) -> Real:
    return og_hw(a,i,d)
@table(3,331,331)
def o_hw(a: Nat, c: Nat, d: Nat) -> Real:
    return sum(oh(a,c,i)*oh_hw(a,d,i) for i in range(2279))
@table(3,331,331)
def o_kw(a: Nat, c: Nat, d: Nat) -> Real:
    return sum(oKw(a,c,i)*oh_hw(a,d,i) for i in range(2279))
@table(3,91,331)
def o_kvw(a: Nat, c: Nat, d: Nat) -> Real:
    return sum(oKv(a,c,i)*oh_hw(a,d,i) for i in range(2279))
@table(3,2279,91)
def og_kvv(a: Nat, i: Nat, d: Nat) -> Real:
    return sum(oO(i,j)*oW(a+6,d,j) for j in range(844))
@table(3,91,2279)
def oh_kvv(a: Nat, d: Nat, i: Nat) -> Real:
    return og_kvv(a,i,d)
@table(3,91,91)
def o_kvv(a: Nat, c: Nat, d: Nat) -> Real:
    return sum(oKv(a,c,i)*oh_kvv(a,d,i) for i in range(2279))
@table(3,844,331)
def og_ww(a: Nat, i: Nat, d: Nat) -> Real:
    return sum(oV(a,i,j)*oW(a,d,j) for j in range(844))
@table(3,331,844)
def oh_ww(a: Nat, d: Nat, i: Nat) -> Real:
    return og_ww(a,i,d)
@table(3,331,331)
def o_ww(a: Nat, c: Nat, d: Nat) -> Real:
    return sum(oW(a,c,i)*oh_ww(a,d,i) for i in range(844))
@table(3,91,331)
def o_vw(a: Nat, c: Nat, d: Nat) -> Real:
    return sum(oW(a+6,c,i)*oh_ww(a,d,i) for i in range(844))
@table(3,844,91)
def og_vv(a: Nat, i: Nat, d: Nat) -> Real:
    return sum(oV(a,i,j)*oW(a+6,d,j) for j in range(844))
@table(3,91,844)
def oh_vv(a: Nat, d: Nat, i: Nat) -> Real:
    return og_vv(a,i,d)
@table(3,91,91)
def o_vv(a: Nat, c: Nat, d: Nat) -> Real:
    return sum(oW(a+6,c,i)*oh_vv(a,d,i) for i in range(844))
@table(2,844,331)
def og_ss(a: Nat, i: Nat, d: Nat) -> Real:
    return sum(oU(a,i,j)*os(a,d,j) for j in range(844))
@table(2,331,844)
def oh_ss(a: Nat, d: Nat, i: Nat) -> Real:
    return og_ss(a,i,d)
@table(2,331,331)
def o_ss(a: Nat, c: Nat, d: Nat) -> Real:
    return sum(os(a,c,i)*oh_ss(a,d,i) for i in range(844))
@table(1,156,58)
def oh_pp(a: Nat, i: Nat, d: Nat) -> Real:
    return sum(oO(i,j)*oP(d,j) for j in range(156))
@table(1,58,58)
def o_pp(a: Nat, c: Nat, d: Nat) -> Real:
    return sum(oP(c,i)*oh_pp(a,i,d) for i in range(156))
@table(3,91,331)
def oE(a: Nat, i: Nat, c: Nat) -> Real:
    return dl(58+91*a+i,c)-(o_kvw(a,i,c)-7.21*o_vw(a,i,c))
def oQ(a: Nat, c: Nat, d: Nat) -> Real:
    return (1/0.21)*(o_hh(a,c,d)-14.42*o_hw(a,c,d)+51.9841*o_ww(a,c,d))+(o_kw(a,c,d)-7.21*o_ww(a,c,d))+sum(oE(a,i,c)*oE(a,i,d) for i in range(91))
assert all(oL(i,0)+oL(i,1)+oL(i,2) <= oD(oS(i)) for i in range(2279))
assert all(oUp(i,k) < 2279 and oDn(i,k) < 2279 and oS(oUp(i,k)) == oS(i) and oS(oDn(i,k)) == oS(i) and all(oL(oUp(i,k),l) == (oL(i,k)+2 if l == k else oL(i,l)) and oL(oDn(i,k),l) == (oL(i,k)-2 if l == k else oL(i,l)) for l in range(3)) for i in range(844) for k in range(3))
assert all(psd(91, lambda i,j: -(o_kvv(a,i,j)-7.21*o_vv(a,i,j))-dl(i,j)) for a in range(3))
assert psd(331, lambda c,d: 2*(oLam(c,d) if c < 58 else 0)-((oH(c,d) if d < 58 else 0) if c < 58 else 0)-sum(nZ(a)/7*oQ(a,c,d) for a in range(3))-sum((1/0.57)*o_ss(a,c,d) for a in range(2)))
assert psd(116, lambda p,q: dl(p,q)-dl(p%2,q%2)*o_pp(0,p//2,q//2))
assert all(0.01 < oA(oS(i)) for i in range(844))

def wA(g: Nat) -> Real: ...
def wC(g: Nat) -> Real: ...
def tS(s: Nat, k: Nat) -> Nat: ...
def tI(i: Nat, k: Nat) -> Nat: ...
def tP(p: Nat, k: Nat) -> Nat: ...
def tK(i: Nat, j: Nat) -> Nat: ...
def tLo(p: Nat) -> Nat: ...
def tLen(p: Nat) -> Nat: ...
@table(300)
def tp(s: Nat) -> Real:
    return oA(tS(s,0))+oA(tS(s,1))
@table(300,300,17)
def tMu(s: Nat, r: Nat, g: Nat) -> Real:
    return tp(s)*tp(r)/(tp(s)+tp(r))*wA(g)/(tp(s)*tp(r)/(tp(s)+tp(r))+wA(g))
@table(300,300,3)
def tD(s: Nat, r: Nat, k: Nat) -> Real:
    return oM(tS(s,0),tS(s,1),k)-oM(tS(r,0),tS(r,1),k)
@table(300,300,17)
def tPre(s: Nat, r: Nat, g: Nat) -> Real:
    return wC(g)*sqrt(pi/(tp(s)+tp(r)))**3*sqrt(pi/(tp(s)*tp(r)/(tp(s)+tp(r))+wA(g)))**3*exp(-tMu(s,r,g)*(tD(s,r,0)**2+tD(s,r,1)**2+tD(s,r,2)**2))
@table(300,300,17,3,13)
def tH(s: Nat, r: Nat, g: Nat, k: Nat, n: Nat) -> Real:
    return 0 if s < r else 1 if n == 0 else -2*tMu(s,r,g)*(tD(s,r,k) if n == 1 else tD(s,r,k)*tH(s,r,g,k,n-1)+(n-1)*tH(s,r,g,k,n-2))
@table(1800,3,7)
def tE(i: Nat, k: Nat, t: Nat) -> Real:
    return oX(tS(tI(i,2),0),tS(tI(i,2),1),k,tI(i,0),tI(i,1),t)
@table(1800,3,7)
def tEn(i: Nat, k: Nat, t: Nat) -> Real:
    return tE(i,k,t)*(-real(1))**t
def tF(g: Nat, k: Nat, i: Nat, j: Nat) -> Real:
    return sum(tE(i,k,t)*sum(tEn(j,k,u)*tH(tI(i,2),tI(j,2),g,k,t+u) for u in range(tI(j,0)+tI(j,1)+1)) for t in range(tI(i,0)+tI(i,1)+1))
def tFs(g: Nat, k: Nat, i: Nat, j: Nat) -> Real:
    return tF(g,k,i-16,j)
@table(17,3,900,1801)
def tFt(g: Nat, k: Nat, r: Nat, c: Nat) -> Real:
    return tFs(g,k,r+900,c) if c <= r+900 else tFs(g,k,900-1-r,2*900-c)
def tFl(g: Nat, k: Nat, i: Nat, j: Nat) -> Real:
    return tFt(g,k,i-900,j) if 900 <= i else tFt(g,k,900-1-i,2*900-j)
def tR(p: Nat, q: Nat) -> Real:
    return sum(tPre(tP(p,3),tP(q,3),g)*tFl(g,2,tP(p,2)+16,tP(q,2))*tFl(g,1,tP(p,1)+16,tP(q,1))*tFl(g,0,tP(p,0)+16,tP(q,0)) for g in range(17))
@table(6123,12247)
def tRt(r: Nat, c: Nat) -> Real:
    return tR(r+6123,c) if c <= r+6123 else tR(6123-1-r,2*6123-c)
def tRl(i: Nat, j: Nat) -> Real:
    return tRt(i-6123,j) if 6123 <= i else tRt(6123-1-i,2*6123-j)
def tRs(p: Nat, q: Nat) -> Real:
    return tRl(p,q) if q <= p else tRl(q,p)
@table(12246,58,156)
def t1(P: Nat, s: Nat, i: Nat) -> Real:
    return sum(tRs(P,tK(i,tLo(s)+j))*oP(s,tLo(s)+j) for j in range(tLen(s)))
def t2(P: Nat, r: Nat, s: Nat) -> Real:
    return sum(t1(P,s,tLo(r)+j)*oP(r,tLo(r)+j) for j in range(tLen(r)))
@table(12246,29,59)
def t2t(P: Nat, r: Nat, c: Nat) -> Real:
    return t2(P,r+29,c) if c <= r+29 else t2(P,29-1-r,2*29-c)
def t2l(P: Nat, i: Nat, j: Nat) -> Real:
    return t2t(P,i-29,j) if 29 <= i else t2t(P,29-1-i,2*29-j)
def t3(q: Nat, i: Nat, r: Nat, s: Nat) -> Real:
    return sum(t2l(tK(i,tLo(q)+j),r,s)*oP(q,tLo(q)+j) for j in range(tLen(q)))
@table(58,156,29,59)
def t3t(q: Nat, a: Nat, r: Nat, c: Nat) -> Real:
    return t3(q,a,r+29,c) if c <= r+29 else t3(q,a,29-1-r,2*29-c)
def t3l(q: Nat, a: Nat, i: Nat, j: Nat) -> Real:
    return t3t(q,a,i-29,j) if 29 <= i else t3t(q,a,29-1-i,2*29-j)
def t4(p: Nat, q: Nat, r: Nat, s: Nat) -> Real:
    return sum(t3l(q,tLo(p)+j,r,s)*oP(p,tLo(p)+j) for j in range(tLen(p)))
@table(58,58,29,59)
def t4t(p: Nat, q: Nat, r: Nat, c: Nat) -> Real:
    return t4(p,q,r+29,c) if c <= r+29 else t4(p,q,29-1-r,2*29-c)
def t4l(p: Nat, q: Nat, i: Nat, j: Nat) -> Real:
    return t4t(p,q,i-29,j) if 29 <= i else t4t(p,q,29-1-i,2*29-j)
def tG(p: Nat, q: Nat, r: Nat, s: Nat) -> Real:
    return t4l(p,q,r,s) if s <= r else t4l(p,q,s,r)
def wR(k: Nat) -> Real:
    return 0.01*(exp(real(k)*0.00001)-1)
def wLo(s: Real, d: Real) -> Real:
    @table(17)
    def e(g: Nat) -> Real:
        return wC(g)*exp(-wA(g)*s)
    return sum(e(g) for g in range(17))-abs(sum(e(g)*wA(g) for g in range(17)))*d-sum(abs(e(g))*wA(g)**2 for g in range(17))*d**2
def wV(r: Real) -> Real:
    return 0.001-0.19*exp(-0.009*r**2)
def tA(i: Nat, j: Nat) -> Nat:
    return j if oS(i) < oS(j) or (oS(i) == oS(j) and i < j) else i
def tB(i: Nat, j: Nat) -> Nat:
    return i if oS(i) < oS(j) or (oS(i) == oS(j) and i < j) else j
assert all(0 <= wA(g) for g in range(17))
assert all(tI(tP(p,k),2) == tP(p,3) for p in range(12246) for k in range(3))
assert all(tP(q,3) <= tP(p,3) and all(tP(q,k) <= tP(p,k)+16 for k in range(3)) for p in range(12246) for q in range(p+1))
assert all(tK(i,j) < 12246 and tS(tP(tK(i,j),3),0) == oS(tA(i,j)) and tS(tP(tK(i,j),3),1) == oS(tB(i,j)) and all(tI(tP(tK(i,j),k),0) == oL(tA(i,j),k) and tI(tP(tK(i,j),k),1) == oL(tB(i,j),k) for k in range(3)) for i in range(156) for j in range(156))
assert all(tLo(p)+tLen(p) <= 156 and all((tLo(p) <= i and i < tLo(p)+tLen(p)) or oP(p,i) == 0 for i in range(156)) for p in range(58))
assert all(0 < 1/wR(k+1)+wV(wR(k)) and 1 <= wLo(wR(k)**2,wR(k+1)**2-wR(k)**2)*(1/wR(k+1)+wV(wR(k))) for k in range(1100000))
assert 0 < wV(wR(1100000)) and 1 <= sum(wC(g) if wA(g) == 0 else -abs(wC(g))*exp(-wA(g)*wR(1100000)**2) for g in range(17))*wV(wR(1100000))

def sDat(i: Nat) -> Real: ...
def sDat2(i: Nat) -> Real: ...
def sOff(b: Nat, i: Nat) -> Nat: ...
def sLen(b: Nat, i: Nat) -> Nat: ...
def sCl(k: Nat, i: Nat) -> Nat: ...
def sPl(k: Nat, i: Nat) -> Nat: ...
def sSg(k: Nat, i: Nat) -> Real: ...
def sC(p: Nat, q: Nat) -> Real: ...
def sNu() -> Real: ...
def sTau() -> Real: ...
def sNum() -> Nat: ...
@table(sNum())
def sL(i: Nat) -> Real:
    return sDat(i)+256*sDat2(i)
def sZ(b: Nat, i: Nat, j: Nat) -> Real:
    x = sOff(b,i)
    y = sOff(b,j)
    return sum(sL(x+r)*sL(y+r) for r in range(min(sLen(b,i),sLen(b,j))))
@table(8,962,1925)
def sZt(b: Nat, r: Nat, c: Nat) -> Real:
    return sZ(b,r+962,c) if c <= r+962 else sZ(b,962-1-r,2*962-c)
def sZl(b: Nat, i: Nat, j: Nat) -> Real:
    return sZt(b,i-962,j) if 962 <= i else sZt(b,962-1-i,2*962-j)
def sZs(b: Nat, i: Nat, j: Nat) -> Real:
    return sZl(b,i,j) if j <= i else sZl(b,j,i)
def sF(k: Nat, i: Nat, j: Nat) -> Real:
    return sSg(k,i)*sSg(k,j)*(sZs(sCl(k,i)%8,sPl(k,i),sPl(k,j)) if sCl(k,i)%8 == sCl(k,j)%8 else 0)
def sK(k: Nat, p: Nat, q: Nat, r: Nat, s: Nat) -> Real:
    return sF(k,58*p+q,58*r+s)
def sQ(p: Nat, q: Nat, r: Nat, s: Nat) -> Real:
    return sK(2,p,q,r,s)+sK(3,p,q,r,s)
@table(58,58,58,58)
def sY(p: Nat, q: Nat, r: Nat, s: Nat) -> Real:
    return sK(0,p,r,s,q)-2*sK(1,p,s,r,q)-sK(1,p,r,s,q)+sQ(p,q,r,s)-dl(q,s)*sC(p,r)+sNu()*(dl(p,r)*dl(q,s))
def sA(p: Nat, r: Nat) -> Real:
    return sum(sK(0,p,q,r,q)+3*sK(1,p,q,r,q)-2*sQ(q,p,q,r)-2*sQ(p,q,r,q)+sQ(q,p,r,q)+sQ(p,q,q,r) for q in range(58))+5*sC(p,r)-(10*sNu()+sTau())*dl(p,r)
s0 = sum(4*sQ(p,q,p,q)-2*sQ(p,q,q,p) for p in range(58) for q in range(58))+30*sNu()+6*sTau()
assert 0 <= sNu() and 0 <= sTau()
assert psd(58, lambda p,q: sC(p,q))
assert psd(58, lambda p,q: oH(p,q)-sA(p,q))

def pN(b: Nat) -> Nat: ...
def pE(b: Nat, a: Nat) -> Nat: ...
def pC(i: Nat) -> Nat: ...
def pL(i: Nat) -> Nat: ...
def pW(i: Nat) -> Nat:
    return 58*(i%58)+i//58
def pS(i: Nat) -> Real:
    return real(1) if pW(i) <= i else -real(1)
def pT(i: Nat) -> Real:
    return 1/4 if pW(i) == i else 1/2
def py(i: Nat, j: Nat) -> Real:
    return sY(i//58,i%58,j//58,j%58)+sY(i%58,i//58,j%58,j//58)
@table(3364,3364)
def pY(i: Nat, j: Nat) -> Real:
    return pT(i)*pT(j)*(py(i,j)+pS(j)*py(i,pW(j))+pS(i)*(py(pW(i),j)+pS(j)*py(pW(i),pW(j))))
@table(3364,3364)
def pG(i: Nat, j: Nat) -> Real:
    return (1+pS(i)*pS(j))*tG(i//58,j//58,i%58,j%58)+(pS(i)+pS(j))*tG(i//58,j%58,i%58,j//58)
@table(4,991,991)
def pX(b: Nat, j: Nat, k: Nat) -> Real:
    return sum(pY(pE(b,k),pE(b,l))*pG(pE(b,j),pE(b,l)) for l in range(pN(b))) if j < pN(b) and k < pN(b) else 0
assert all(pC(i) < 4 and pL(i) < pN(pC(i)) and pE(pC(i),pL(i)) == i for i in range(3364))
assert all(pE(b,a) < 3364 and pC(pE(b,a)) == b and pL(pE(b,a)) == a for b in range(4) for a in range(pN(b)))
assert all(pC(i) == pC(j) or (pY(i,j) == 0 and pG(i,j) == 0) for i in range(3364) for j in range(3364))
assert all(psd(pN(b), lambda i,j: pG(pE(b,i),pE(b,j))-sum(pG(pE(b,i),pE(b,k))*pX(b,j,k) for k in range(pN(b)))-0.000000001*dl(i,j)) for b in range(4))
pB = 17.98728
assert -pB <= show(sum(nZ(a)*nZ(b)/sqrt(sum((oR(a,k)-oR(b,k))**2 for k in range(3))) for a in range(3) for b in range(a))-s0-5.4777-1.71*exp(-0.11664))
```

## Proof

Comments that start with `-->` or `/->` are Lean's own output: what is new in the first goal and its hypotheses before the next tactic, apart from very long entries. In them, … is a subterm that hasn't changed since that goal or hypothesis was last shown.

```lean
-- Left out here: 1466 repetitive declarations (Config, unit, unitOf, …, exists_spinOrbitals).
section
open QM Numerics in
lemma dil (t:ℝ) : dilated t nuclei = nucleiOf 3 nZ (fun a k => t*nX a k) := by
  simp [dilated,nuclei,nucleiOf,List.range_succ,nZ,nX,← WithLp.toLp_smul]
end

-- Module Up
def Up.Facts : Prop :=
  (∀ «z» : ℕ, «z» < (Numerics.«uN») → (∀ «a» : ℕ, «a» < (Numerics.«uK» «z») → (∀ «b» : ℕ, «b» < («a» + (1 : ℕ)) → (∀ «p» : ℕ, «p» < (36 : ℕ) → ((0 : ℕ) < (Numerics.«uTab» «z» «a» «b» «p»)))))) ∧
  (∀ «z» : ℕ, «z» < (Numerics.«uN») → (∀ «a» : ℕ, «a» < (Numerics.«uK» «z») → ((∀ … (the rest restates the numerics in Lean)
section
noncomputable section
namespace UU
open QM QM.ECG Numerics Finset
lemma uF_eq (u p:ℝ) : uF u p = qm_avg_inv u p := by
  unfold uF; split_ifs with h
  swap; /-> h : ¬(1e-14 < p ∧ 0 < u)  ⊢ qm_avg_inv u p = qm_avg_inv u p -/ rfl
  --> h : 1e-14 < p ∧ 0 < u  ⊢ erf √(p / u) / √p = qm_avg_inv u p
  obtain ⟨hp,hu⟩ := h
  --> hp : 1e-14 < p;  hu : 0 < u
  replace hp : 0<p := by linarith
  have a := softCoulomb_eq_boys (1/√u) (√p)
  --> a : softCoulomb (1 / √u) √p = 2 * (1 / √u) / √Real.pi * boys 0 ((1 / √u) ^ 2 * √p ^ 2)
  rw [softCoulomb_eq_erf] at a
  swap; /-> ⊢ √p ≠ 0 -/ positivity
  --> a : erf (1 / √u * √p) / √p = 2 * (1 / √u) / √Real.pi * boys 0 ((1 / √u) ^ 2 * √p ^ 2)
  rw [div_pow,Real.sq_sqrt hp.le,Real.sq_sqrt hu.le,one_pow,one_div_mul_eq_div,one_div_mul_eq_div] at a
  --> a : erf (√p / √u) / √p = 2 * (1 / √u) / √Real.pi * boys 0 (p / u)
  rw [Real.sqrt_div hp.le,a,qm_avg_inv,Real.sqrt_mul Real.pi_pos.le]; /-> ⊢ 2 * (1 / √u) / √Real.pi * boys 0 (p / u) = 2 / (√Real.pi * √u) * boys 0 (p / u) -/ ring
def Sy (t s:ℝ) : Particles 6 := ⟨fun _=>s,(molecule 6 3 (dilated t nuclei)).potential,Pauli 3⟩
lemma wS (t s) : Weight (Sy t s).potential := Weight.molecule 3 _
lemma scale {t s:ℝ} (hs:0<s) {E} (h:E ≤ curve (s*t)) : AtLeast (Sy t s) (s*E) := by
  intro f hf hp
  --> f : (Fin 6 → Space) → ℝ;  hf : Test f;  hp : (Sy t s).Allowed f
  --> ⊢ s * E * ∫ (x : Fin 6 → Space), f x ^ 2 ≤ (Sy t s).energy f
  have hi := inv_pos.2 hs
  --> hi : 0 < s⁻¹
  have sim := similarity (N:=6) (LinearIsometryEquiv.refl ℝ Space) 0 hi
  simp only [LinearIsometryEquiv.coe_refl,id,add_zero] at sim
  --> sim : ∀ (ψ : Config 6 → ℝ), (∫ (x : Config 6), ψ fun i => s⁻¹ • x i) = (∫ (x : Config 6), ψ x) / s⁻¹ ^ (6 * 3) ∧ (Test ψ → Test fun x => ψ fun i => s⁻¹ • x i) ∧ ∀ (j : Fin 6) (x : Config 6), gradSqOf j (fun x => ψ fun i => s⁻¹ • x i) x = s⁻¹ ^ 2 * gradSqOf j ψ fun i => s⁻¹ • x i
  have k := (regular_molecule 6 3 _).le_groundEnergy_iff.1 h _ ((sim f).2.1 hf) (fun i j a b x => hp i j a b (fun i=>s⁻¹ • x i))
  --> k : E * ∫ (x : Fin 6 → Space), (f fun i => s⁻¹ • x i) ^ 2 ≤ (molecule 6 3 (dilated (s * t) nuclei)).energy fun x => f fun i => s⁻¹ • x i
  have n (x y:Space) : ‖s•x-s•y‖=s*‖x-y‖ := by rw [←smul_sub,norm_smul,Real.norm_of_nonneg hs.le]
  have v (x:Config 6) : (molecule 6 3 (dilated (s*t) nuclei)).potential (fun i=>s•x i) = (Sy t s).potential x/s := by
    simp only [Sy,molecule,coulomb,dilated,nuclei,List.map,nuclearRepulsion,List.sum_cons,List.sum_nil,mul_smul,n,add_div,sub_div,sum_div,zero_div,div_mul_eq_div_div_swap]
  have e : (molecule 6 3 (dilated (s*t) nuclei)).energy (fun x=>f fun i=>s⁻¹•x i) = (Sy t s).energy f/s⁻¹^(6*3)/s := by
    unfold Particles.energy
    --> ⊢ ∫ (x : Fin 6 → Space), kinetic ….mass (fun x => f fun i => s⁻¹ • x i) x + (molecule 6 3 (dilated (s * t) nuclei)).potential x * (fun x => f fun i => s⁻¹ • x i) x ^ 2 = (∫ (x : Fin 6 → Space), kinetic (Sy t s).mass f x + (Sy t s).potential x * f x ^ 2) / s⁻¹ ^ (6 * 3) / s
    rw [←(sim _).1,←integral_div]; congr 1; ext x
    --> x : Fin 6 → Space
    --> ⊢ … = ((kinetic (Sy t s).mass f fun i => s⁻¹ • x i) + ((Sy t s).potential fun i => s⁻¹ • x i) * (f fun i => s⁻¹ • x i) ^ 2) / s
    have := v fun i=>s⁻¹•x i
    --> this : ((molecule 6 3 (dilated (s * t) nuclei)).potential fun i => s • s⁻¹ • x i) = ((Sy t s).potential fun i => s⁻¹ • x i) / s
    simp only [smul_inv_smul₀ hs.ne'] at this
    --> this : ((molecule 6 3 (dilated (s * t) nuclei)).potential fun i => x i) = ((Sy t s).potential fun i => s⁻¹ • x i) / s
    rw [this]
    --> ⊢ … + … / s * (fun x => f fun i => s⁻¹ • x i) x ^ 2 = ((kinetic (Sy t s).mass f fun i => s⁻¹ • x i) + ((Sy t s).potential fun i => s⁻¹ • x i) * (f fun i => s⁻¹ • x i) ^ 2) / s
    simp only [kinetic_eq,(sim f).2.2,add_div,sum_div]
    --> ⊢ ∑ x_1, (s⁻¹ ^ 2 * gradSqOf x_1 f fun i => s⁻¹ • x i) / (2 * … x_1) + … * (f fun i => s⁻¹ • x i) ^ 2 = ∑ i, (gradSqOf i f fun i => s⁻¹ • x i) / (2 * (Sy t s).mass i) / s + … / s
    congr 1
    --> ⊢ ∑ x_1, (s⁻¹ ^ 2 * gradSqOf x_1 f fun i => s⁻¹ • x i) / (2 * (molecule 6 3 (dilated (s * t) nuclei)).mass x_1) = ∑ i, (gradSqOf i f fun i => s⁻¹ • x i) / (2 * (Sy t s).mass i) / s
    · refine sum_congr rfl fun i _=>?_
      --> i : Fin 6;  x✝ : i ∈ univ  ⊢ (s⁻¹ ^ 2 * gradSqOf i f fun i => s⁻¹ • x i) / (2 * … i) = …
      simp only [Sy,molecule]; /-> ⊢ (s⁻¹ ^ 2 * gradSqOf i f fun i => s⁻¹ • x i) / (2 * 1) = (gradSqOf i f fun i => s⁻¹ • x i) / (2 * s) / s -/ ring
    --> ⊢ ((Sy t s).potential fun i => s⁻¹ • x i) / s * (f fun i => s⁻¹ • x i) ^ 2 = ((Sy t s).potential fun i => s⁻¹ • x i) * (f fun i => s⁻¹ • x i) ^ 2 / s
    · ring
  rw [e,(sim fun x=>f x^2).1,div_right_comm,←mul_div_assoc,div_le_div_iff_of_pos_right (by positivity),le_div_iff₀ hs] at k
  --> k : (E * ∫ (x : Config 6), f x ^ 2) * s ≤ (Sy t s).energy f
  linarith
def g (z a) := gauss (square 6 (uA z a)) (points 6 (uS z a))
def Q (t s) (f h:Config 6→ℝ) := s*form (Sy t s) f h+uB*s^2*∫ x,f x*h x
lemma step {A B:ℕ→ℕ→ℝ} (k) (h:B=eliminate A k) : (fun i j=> let r := (if j=k then 1 else -B k j)/B k k; if i=k then r else if j=k then B i k*r else B i j+B i k*r)=eliminate A (k+1) := by
  ext i j; simp only [eliminate,←h,qm_eliminate]; /-> i j : ℕ  ⊢ (if i = k then … else if j = k then B i k * ((if j = k then 1 else -B k j) / B k k) else B i j + B i k * ((if j = k then 1 else -B k j) / B k k)) = if i = k then (if j = k then 1 else -B k j) / B k k else if j = k then B i k / B k k else B i j - B i k * B k j / B k k -/ split_ifs <;> ring
lemma iio (i:Fin 6) (f:ℕ→ℝ) : ∑ j∈range i,f j=∑ j∈Iio i,f j := by
  rw [←Nat.Iio_eq_range,←Fin.map_valEmbedding_Iio,sum_map]; rfl
def tm (z a b p s) := (if a=b then 1 else 2)*uC z a*uC z b*qm_perm_sign 6 3 p*Q (uT z) s (g z a) fun x=>g z b (x∘(spinPerm 6 3 p).symm)
set_option maxHeartbeats 1000000 in
lemma el (z a b p) (A:(square 6 (uA z a)).PosDef) (B:(square 6 (uA z b)).PosDef) : ∃ F:ℝ→ℝ, uEl z a b p=uPack (F (uE z/uT z)) (F (uE (z+1)/uT z)) ∧ ∀ s≠0,F s=tm z a b p s := by
  obtain ⟨B',e⟩ := permute_tables B (q:=uP p) (spinPerm_val (up:=3) p) (uS z b)
  --> B' : (square 6 fun i j => uA z b (uP p i) (uP p j)).PosDef
  --> e : ∀ (x : Fin 6 → Space), gauss (square 6 (uA z b)) (points 6 (uS z b)) (x ∘ ⇑(Equiv.symm (spinPerm 6 3 p))) = gauss (square 6 fun i j => uA z b (uP p i) (uP p j)) (points 6 fun i => uS z b (uP p i)) x
  unfold uEl
  extract_lets K0 r0 K1 r1 K2 r2 K3 r3 K4 r4 K5 r5 K6 v m gg S T V W
  --> K0 : ℕ → ℕ → ℝ;  r0 : ℕ → ℝ;  K1 : ℕ → ℕ → ℝ;  r1 : ℕ → ℝ;  K2 : ℕ → ℕ → ℝ;  r2 : ℕ → ℝ
  --> K3 : ℕ → ℕ → ℝ;  r3 : ℕ → ℝ;  K4 : ℕ → ℕ → ℝ;  r4 : ℕ → ℝ;  K5 : ℕ → ℕ → ℝ;  r5 : ℕ → ℝ
  --> K6 v m gg : ℕ → ℕ → ℝ;  S T V W : ℝ
  --> ⊢ ∃ F, uPack (uQ W T V (uE z / uT z)) (uQ W T V (uE (z + 1) / uT z)) = … ∧ …
  refine ⟨uQ W T V,rfl,fun s hs=>?_⟩
  --> s : ℝ;  hs : s ≠ 0  ⊢ uQ W T V s = tm z a b p s
  have h1:K1=eliminate K0 1 := step (B:=K0) 0 rfl
  have h2:K2=_ := step 1 h1
  --> h2 : K2 = eliminate K0 (1 + 1)
  have h3:K3=_ := step 2 h2
  --> h3 : K3 = eliminate K0 (2 + 1)
  have h4:K4=_ := step 3 h3
  --> h4 : K4 = eliminate K0 (3 + 1)
  have h5:K5=_ := step 4 h4
  --> h5 : K5 = eliminate K0 (4 + 1)
  have h6:K6=_ := step 5 h5
  --> h6 : K6 = eliminate K0 (5 + 1)
  obtain ⟨k,c,o,t⟩ := of_tables A B' (uS z a) (fun i=>uS z b (uP p i)) K0 K6 m rfl h6 rfl
  --> k : (square 6 (uA z a) + square 6 fun i j => uA z b (uP p i) (uP p j))⁻¹ = square 6 K6
  --> c : centre (square 6 (uA z a)) (square 6 fun i j => uA z b (uP p i) (uP p j)) (points 6 (uS z a)) (points 6 fun i => uS z b (uP p i)) = points 6 m
  --> o : overlap (square 6 (uA z a)) (square 6 fun i j => uA z b (uP p i) (uP p j)) (points 6 (uS z a)) (points 6 fun i => uS z b (uP p i)) = Real.exp (∑ i ∈ range 6, ∑ k ∈ range 3, (uS z a i k - uS z b (uP p i) k) * ∑ j ∈ range 6, uA z a i j * (m j k - uS z a j k)) * √(Real.pi ^ 6 / ∏ k ∈ range 6, eliminate K0 k k k) ^ 3
  --> t : ∀ (i : Fin 6), kineticRatio (square 6 (uA z a)) (square 6 fun i j => uA z b (uP p i) (uP p j)) (points 6 (uS z a)) (points 6 fun i => uS z b (uP p i)) i = 3 * ∑ j ∈ range 6, uA z a (↑i) j * ∑ l ∈ range 6, K6 j l * uA z b (uP p ↑i) (uP p l) - 2 * ∑ k ∈ range 3, (∑ j ∈ range 6, uA z a (↑i) j * (m j k - uS z a j k)) ^ 2
  have d : ∏ k∈range 6,eliminate K0 k k k=K0 0 0*K1 1 1*K2 2 2*K3 3 3*K4 4 4*K5 5 5 := by
    rw [h5,h4,h3,h2,h1]; simp only [prod_range_succ,prod_range_zero,one_mul]; /-> ⊢ eliminate K0 0 0 0 * eliminate K0 1 1 1 * eliminate K0 2 2 2 * eliminate K0 3 3 3 * eliminate K0 4 4 4 * eliminate K0 5 5 5 = K0 0 0 * eliminate K0 1 1 1 * eliminate K0 (1 + 1) 2 2 * eliminate K0 (2 + 1) 3 3 * eliminate K0 (3 + 1) 4 4 * eliminate K0 (4 + 1) 5 5 -/ rfl
  rw [d] at o
  --> o : … = … * √(Real.pi ^ 6 / (K0 0 0 * K1 1 1 * K2 2 2 * K3 3 3 * K4 4 4 * K5 5 5)) ^ 3
  change _=S at o
  --> o : overlap (square 6 (uA z a)) (square 6 fun i j => uA z b (uP p i) (uP p j)) (points 6 (uS z a)) (points 6 fun i => uS z b (uP p i)) = S
  have tt : ∑ i,kineticRatio (square 6 (uA z a)) (square 6 fun i j=>uA z b (uP p i) (uP p j)) (points 6 (uS z a)) (points 6 fun i=>uS z b (uP p i)) i=T := by
    symm; unfold T; rw [sum_range]; /-> ⊢ ∑ i, (3 * ∑ j ∈ range 6, uA z a (↑i) j * ∑ l ∈ range 6, K6 j l * uA z b (uP p ↑i) (uP p l) - 2 * ∑ k ∈ range 3, gg (↑i) k ^ 2) = … -/ exact sum_congr rfl fun i _=>(t i).symm
  have vv : avg (square 6 K6) (points 6 m) (Sy (uT z) s).potential=V := by
    have P := (A.add B').inv
    --> P : (square 6 (uA z a) + square 6 fun i j => uA z b (uP p i) (uP p j))⁻¹.PosDef
    rw [k] at P
    --> P : (square 6 K6).PosDef
    unfold V Sy
    --> ⊢ avg (square 6 K6) (points 6 m) { mass := fun x => s, potential := (molecule 6 3 (dilated (uT z) nuclei)).potential, Allowed := Pauli 3 }.potential = ∑ i ∈ range 6, (∑ j ∈ range i, uF (K6 i i - K6 i j - K6 j i + K6 j j) (∑ k ∈ range 3, (m i k - m j k) ^ 2) - ∑ c ∈ range 3, nZ c * uF (K6 i i) (∑ k ∈ range 3, (m i k - uX z c k) ^ 2)) + uR z
    rw [avg_molecule P,dil,nuclearRepulsion_nucleiOf]
    --> ⊢ ∑ i, (∑ j < i, qm_avg_inv (square 6 K6 i i - square 6 K6 i j - square 6 K6 j i + square 6 K6 j j) (‖points 6 m i - points 6 m j‖ ^ 2) - (List.map (fun n => n.1 * qm_avg_inv (square 6 K6 i i) (‖points 6 m i - n.2‖ ^ 2)) (nucleiOf 3 nZ fun a k => uT z * nX a k)).sum) + ∑ a ∈ range 3, ∑ b ∈ range a, nZ a * nZ b / √(∑ k ∈ range 3, (uT z * nX a k - uT z * nX b k) ^ 2) = …
    refine congrArg₂ _ ?_ rfl
    rw [sum_range]; refine sum_congr rfl fun i _=>?_
    --> i : Fin 6;  x✝ : i ∈ univ
    --> ⊢ … - … = ∑ j ∈ range ↑i, uF (K6 ↑i ↑i - K6 (↑i) j - K6 j ↑i + K6 j j) (∑ k ∈ range 3, (m (↑i) k - m j k) ^ 2) - ∑ c ∈ range 3, nZ c * uF (K6 ↑i ↑i) (∑ k ∈ range 3, (m (↑i) k - uX z c k) ^ 2)
    rw [iio,sum_nucleiOf]
    --> ⊢ … - ∑ a ∈ range 3, (nZ a, !₂[uT z * nX a 0, uT z * nX a 1, uT z * nX a 2]).1 * qm_avg_inv (square 6 K6 i i) (‖points 6 m i - (nZ a, !₂[uT z * nX a 0, uT z * nX a 1, uT z * nX a 2]).2‖ ^ 2) = ∑ j < i, uF (K6 ↑i ↑i - K6 ↑i ↑j - K6 ↑j ↑i + K6 ↑j ↑j) (∑ k ∈ range 3, (m (↑i) k - m (↑j) k) ^ 2) - …
    generalize m=m'; generalize K6=K'
    --> m' K' : ℕ → ℕ → ℝ
    --> ⊢ ∑ j < i, qm_avg_inv (square 6 K' i i - square 6 K' i j - square 6 K' j i + square 6 K' j j) (‖points 6 m' i - points 6 m' j‖ ^ 2) - ∑ a ∈ range 3, … * qm_avg_inv (square 6 K' i i) (‖points 6 m' i - …‖ ^ 2) = ∑ j < i, uF (K' ↑i ↑i - K' ↑i ↑j - K' ↑j ↑i + K' ↑j ↑j) (∑ k ∈ range 3, (m' (↑i) k - m' (↑j) k) ^ 2) - ∑ c ∈ range 3, nZ c * uF (K' ↑i ↑i) (∑ k ∈ range 3, (m' (↑i) k - uX z c k) ^ 2)
    simp [uF_eq,EuclideanSpace.norm_sq_eq,square,points,Fin.sum_univ_three,sum_range_succ,uX]
  simp only [tm,Q,g,e]
  rw [form_gauss (wS _ _) A B',integral_gauss_mul A B',k,c,o,vv]
  --> ⊢ uQ W T V s = (if a = b then 1 else 2) * uC z a * uC z b * qm_perm_sign 6 3 p * (s * (S * (∑ i, kineticRatio (square 6 (uA z a)) (square 6 fun i j => uA z b (uP p i) (uP p j)) (points 6 (uS z a)) (points 6 fun i => uS z b (uP p i)) i / (Sy (uT z) s).mass i + V)) + uB * s ^ 2 * S)
  simp only [Sy,←sum_div,tt,uQ,W]
  --> ⊢ … * S * (T + V * s + uB * s ^ 2) = (if a = b then 1 else 2) * uC z a * uC z b * qm_perm_sign 6 3 p * (s * (S * (T / s + V)) + uB * s ^ 2 * S)
  generalize S=S';generalize T=T';generalize V=V'
  --> S' T' V' : ℝ
  --> ⊢ … * S' * (T' + V' * s + uB * s ^ 2) = … * (s * (S' * (T' / s + V')) + uB * s ^ 2 * S')
  field_simp
lemma tri (n) (f:ℕ→ℕ→ℝ) (h:∀ a b,f a b=f b a) : ∑ a∈range n,∑ b∈range n,f a b=∑ a∈range n,∑ b∈range (a+1),(if a=b then 1 else 2)*f a b := by
  induction n with
  | zero => simp
  | succ n ih =>
    conv_rhs => rw [sum_range_succ,←ih,sum_range_succ]
    have : ∑ b∈range n,(if n=b then 1 else 2)*f n b=2*∑ b∈range n,f n b := by
      rw [mul_sum]; exact sum_congr rfl fun b hb=>by rw [if_neg (mem_range.1 hb).ne']
    rw [this]; simp only [sum_range_succ,sum_add_distrib,h _ n,if_true]; ring
lemma pack {x y n} (e:n=uPack x y) (h:0<n) : x≤uDec (n/2147483648) ∧ y≤uDec (n%2147483648) := by
  unfold uPack at e; extract_lets k at e; clear_value k; split_ifs at e with c
  --> k : ℕ;  c : x ≤ uDec (k / 2147483648) ∧ y ≤ uDec (k % 2147483648);  e : n = k
  · rwa [e]
  --> k : ℕ;  c : ¬(x ≤ uDec (k / 2147483648) ∧ y ≤ uDec (k % 2147483648));  e : n = 0
  · omega
lemma piece (H:Up.Facts) (z) (hz:z<uN) {t} (l:uE z≤t) (r:t≤uE (z+1)) : curve t ≤ -uB := by
  obtain ⟨h1,h2,h3,-,h5,-⟩ := H
  --> h1 : ∀ z < uN, ∀ a < uK z, ∀ b < a + 1, ∀ p < 36, 0 < uTab z a b p
  --> h2 : ∀ z < uN, ∀ a < uK z, (∀ i < 6, ∀ j < 6, uA z a i j = uA z a j i) ∧ psd 6 fun i j => uA z a i j - if i = j then 1e-5 else 0
  --> h3 : ∀ z < uN, 0 < uT z ∧ ∑ a ∈ range (uK z), ∑ b ∈ range (a + 1), ∑ p ∈ range 36, uDec (uTab z a b p / 2147483648) < 0 ∧ ∑ a ∈ range (uK z), ∑ b ∈ range (a + 1), ∑ p ∈ range 36, uDec (uTab z a b p % 2147483648) < 0
  --> h5 : ∀ z < uN, 0 < uE z
  obtain ⟨t0,e1,e2⟩ := h3 z hz
  --> t0 : 0 < uT z
  --> e1 : ∑ a ∈ range (uK z), ∑ b ∈ range (a + 1), ∑ p ∈ range 36, uDec (uTab z a b p / 2147483648) < 0
  --> e2 : ∑ a ∈ range (uK z), ∑ b ∈ range (a + 1), ∑ p ∈ range 36, uDec (uTab z a b p % 2147483648) < 0
  have P a (ha:a∈range (uK z)) := posDef_square (by norm_num) (h2 z hz a (mem_range.1 ha)).1 (h2 z hz a (mem_range.1 ha)).2
  --> P : ∀ a ∈ range (uK z), (square 6 (uA z a)).PosDef
  have G a ha : Trial (g z a) := trial_gauss (P a ha) _
  have A a ha := trial_antisym 3 (G a ha)
  --> A : ∀ a ∈ range (uK z), Trial (antisym 3 (g z a))
  let f := fun x=>∑ a∈range (uK z),uC z a*antisym 3 (g z a) x
  have tf : Trial f := Trial.sum _ fun a ha=>by have := A a ha; /-> a : ℕ;  ha : a ∈ range (uK z);  this : Trial (antisym 3 (g z a))  ⊢ Trial fun x => uC z a * antisym 3 (g z a) x -/ fun_prop
  have pf : Pauli 3 f := fun i j a b x=>by simp [f,pauli_antisym 3 _ i j a b x]
  have ex s : Q (uT z) s f f=36*∑ a∈range (uK z),∑ b∈range (a+1),∑ p∈range 36,tm z a b p s := by
    trans ∑ a∈range (uK z),∑ b∈range (uK z),uC z a*uC z b*Q (uT z) s (antisym 3 (g z a)) (antisym 3 (g z b))
    --> ⊢ Q (uT z) s f f = ∑ a ∈ range (uK z), ∑ b ∈ range (uK z), uC z a * uC z b * Q (uT z) s (antisym 3 (g z a)) (antisym 3 (g z b))
    · unfold Q f
      rw [form_sum_sum (wS _ _) _ _ _ _ A A,integral_sum_mul_sum _ _ _ _ fun a ha b hb=>by have:=A a ha;have:=A b hb;/-> a : ℕ;  ha : a ∈ range (uK z);  b : ℕ;  hb : b ∈ range (uK z);  this✝ : Trial (antisym 3 (g z a));  this : Trial (antisym 3 (g z b))  ⊢ Integrable (fun x => antisym 3 (g z a) x * antisym 3 (g z b) x) volume -/ fun_prop]
      simp only [mul_sum,←sum_add_distrib]
      exact sum_congr rfl fun _ _=>sum_congr rfl fun _ _=>by ring
    --> ⊢ ∑ a ∈ range (uK z), ∑ b ∈ range (uK z), uC z a * uC z b * Q (uT z) s (antisym 3 (g z a)) (antisym 3 (g z b)) = …
    rw [tri _ _ fun a b=>by unfold Q; rw [form_comm]; simp only [mul_comm],mul_sum]
    --> ⊢ ∑ a ∈ range (uK z), ∑ b ∈ range (a + 1), (if a = b then 1 else 2) * (uC z a * uC z b * …) = ∑ i ∈ range (uK z), 36 * ∑ b ∈ range (i + 1), ∑ p ∈ range 36, tm z i b p s
    refine sum_congr rfl fun a ha=>?_
    --> a : ℕ;  ha : a ∈ range (uK z)  ⊢ … = 36 * ∑ b ∈ range (a + 1), ∑ p ∈ range 36, tm z a b p s
    rw [mul_sum]; refine sum_congr rfl fun b hb=>?_
    --> b : ℕ;  hb : b ∈ range (a + 1)  ⊢ … = 36 * ∑ p ∈ range 36, tm z a b p s
    have hb:b∈range (uK z) := by rw [mem_range] at ha hb ⊢; /-> ha : a < uK z;  hb : b < a + 1  ⊢ b < uK z -/ omega
    rw [Q,form_antisym (wS (uT z) s) (fun _ _=>rfl) (fun _ _=>molecule_potential_comp (up:=3) _ _ _) (G a ha) (G b hb),integral_antisym (G a ha).memLp (G b hb).memLp,show qm_perms 6 3=36 by simp [qm_perms,qm_choices]]
    --> ⊢ (if a = b then 1 else 2) * (uC z a * uC z b * (s * (↑36 * ∑ p ∈ range 36, qm_perm_sign 6 3 p * form (Sy (uT z) s) (g z a) fun x => g z b (x ∘ ⇑(Equiv.symm (spinPerm 6 3 p)))) + uB * s ^ 2 * (↑36 * ∑ p ∈ range 36, qm_perm_sign 6 3 p * ∫ (x : Config 6), g z a x * g z b (x ∘ ⇑(Equiv.symm (spinPerm 6 3 p)))))) = 36 * ∑ p ∈ range 36, tm z a b p s
    simp only [mul_sum,←sum_add_distrib,tm,Q]
    exact sum_congr rfl fun _ _=>by push_cast; /-> x✝ : x✝¹ ∈ range 36  ⊢ (long) -/ ring
  have p1 := div_pos (h5 z hz) t0
  --> p1 : 0 < uE z / uT z
  have l' := div_le_div_of_nonneg_right l t0.le
  --> l' : uE z / uT z ≤ t / uT z
  have r' := div_le_div_of_nonneg_right r t0.le
  --> r' : t / uT z ≤ uE (z + 1) / uT z
  have p2 := p1.trans_le l'
  --> p2 : 0 < t / uT z
  have p3 := p2.trans_le r'
  --> p3 : 0 < uE (z + 1) / uT z
  have bd a (ha:a∈range (uK z)) b (hb:b∈range (a+1)) p (hp:p∈range 36) : tm z a b p (uE z/uT z)≤uDec (uTab z a b p/2147483648) ∧ tm z a b p (uE (z+1)/uT z)≤uDec (uTab z a b p%2147483648) := by
    obtain ⟨F,e,k⟩ := el z a b p (P a ha) (P b (by rw [mem_range] at ha hb ⊢; omega))
    --> F : ℝ → ℝ;  e : uEl z a b p = uPack (F (uE z / uT z)) (F (uE (z + 1) / uT z))
    --> k : ∀ (s : ℝ), s ≠ 0 → F s = tm z a b p s
    rw [mem_range] at ha hb hp
    --> ha : a < uK z;  hb : b < a + 1;  hp : p < 36
    rw [←k _ p1.ne',←k _ p3.ne']
    --> ⊢ F (uE z / uT z) ≤ uDec (uTab z a b p / 2147483648) ∧ F (uE (z + 1) / uT z) ≤ uDec (uTab z a b p % 2147483648)
    exact pack (by rw [uTab,if_pos ⟨ha,hb⟩,e]) (h1 z hz a ha b hb p hp)
  have q1 := (sum_le_sum fun a ha=>sum_le_sum fun b hb=>sum_le_sum fun p hp=>(bd a ha b hb p hp).1).trans_lt e1
  --> q1 : ∑ i ∈ range (uK z), ∑ i_1 ∈ range (i + 1), ∑ i_2 ∈ range 36, tm z i i_1 i_2 (uE z / uT z) < 0
  have q2 := (sum_le_sum fun a ha=>sum_le_sum fun b hb=>sum_le_sum fun p hp=>(bd a ha b hb p hp).2).trans_lt e2
  --> q2 : ∑ i ∈ range (uK z), ∑ i_1 ∈ range (i + 1), ∑ i_2 ∈ range 36, tm z i i_1 i_2 (uE (z + 1) / uT z) < 0
  replace q1 : Q (uT z) (uE z/uT z) f f<0 := by rw [ex]; /-> ⊢ 36 * ∑ a ∈ range (uK z), ∑ b ∈ range (a + 1), ∑ p ∈ range 36, tm z a b p (uE z / uT z) < 0 -/ linarith only [q1]
  replace q2 : Q (uT z) (uE (z+1)/uT z) f f<0 := by rw [ex]; /-> ⊢ 36 * ∑ a ∈ range (uK z), ∑ b ∈ range (a + 1), ∑ p ∈ range 36, tm z a b p (uE (z + 1) / uT z) < 0 -/ linarith only [q2]
  by_contra! c
  --> c : -uB < curve t  ⊢ False
  have k := (scale (t:=uT z) p2 (E:= -uB) (by rw [div_mul_cancel₀ _ t0.ne']; exact c.le)).admits (wS _ _) ((smoothable_pauli 3).admits tf pf)
  --> k : t / uT z * -uB * ∫ (x : Config 6), f x ^ 2 ≤ (Sy (uT z) (t / uT z)).energy f
  have q3 : 0≤Q (uT z) (t/uT z) f f := by
    simp only [Q,form_self,←sq]; /-> ⊢ 0 ≤ t / uT z * (Sy (uT z) (t / uT z)).energy f + uB * (t / uT z) ^ 2 * ∫ (x : Config 6), f x ^ 2 -/ linarith only [mul_le_mul_of_nonneg_left k p2.le]
  obtain ⟨T,V,S,hS,e⟩ : ∃ T V S:ℝ,0≤S ∧ ∀ s≠0,Q (uT z) s f f=T+V*s+S*s^2 := by
    refine ⟨(∑ i,∫ x,gradSqOf i f x)/2,∫ x,(Sy (uT z) 1).potential x*f x^2,uB*∫ x,f x^2,by unfold uB;positivity,fun s hs=>?_⟩
    --> s : ℝ;  hs : s ≠ 0
    --> ⊢ Q (uT z) s f f = (∑ i, ∫ (x : Config 6), gradSqOf i f x) / 2 + (∫ (x : Fin 6 → Space), (Sy (uT z) 1).potential x * f x ^ 2) * s + (uB * ∫ (x : Config 6), f x ^ 2) * s ^ 2
    rw [Q,form_self,energy_eq (wS _ _) tf]; simp only [Sy,←sum_div,←sq]; /-> ⊢ s * (… / (2 * s) + ∫ (x : Fin 6 → Space), (molecule 6 3 (dilated (uT z) nuclei)).potential x * f x ^ 2) + uB * s ^ 2 * ∫ (x : Config 6), f x ^ 2 = (∑ i, ∫ (x : Config 6), gradSqOf i f x) / 2 + (∫ (x : Fin 6 → Space), (molecule 6 3 (dilated (uT z) nuclei)).potential x * f x ^ 2) * s + … -/ field_simp
  rw [e _ (ne_of_gt ‹_›)] at q1 q2 q3
  --> q3 : 0 ≤ T + V * (t / uT z) + S * (t / uT z) ^ 2
  --> q2 : T + V * (uE (z + 1) / uT z) + S * (uE (z + 1) / uT z) ^ 2 < 0
  --> q1 : T + V * (uE z / uT z) + S * (uE z / uT z) ^ 2 < 0
  generalize t/uT z=s,uE z/uT z=a,uE (z+1)/uT z=b at q1 q2 q3 l' r'
  --> s a b : ℝ;  q1 : T + V * a + S * a ^ 2 < 0;  q2 : T + V * b + S * b ^ 2 < 0
  --> q3 : 0 ≤ T + V * s + S * s ^ 2;  l' : a ≤ s;  r' : s ≤ b
  rcases le_total 0 (V+2*S*s) with h|h
  --> h : 0 ≤ V + 2 * S * s
  · nlinarith only [q2,q3,mul_nonneg h (sub_nonneg.2 r'),mul_nonneg hS (sq_nonneg (b-s))]
  --> h : V + 2 * S * s ≤ 0
  · nlinarith only [q1,q3,mul_nonneg (neg_nonneg.2 h) (sub_nonneg.2 l'),mul_nonneg hS (sq_nonneg (a-s))]
lemma upper (H:Up.Facts) (t) (h:t∈Set.Icc (0.83:ℝ) 1.2) : curve t≤ -uB := by
  have k := H.2.2.2.1
  --> k : uE 0 ≤ 0.83 ∧ 1.2 < uE uN
  have : ∀ n≤uN,t<uE n→curve t≤ -uB := by
    intro n; induction n with
    --> ⊢ 0 ≤ uN → t < uE 0 → curve t ≤ -uB
    | zero => intro _ a; /-> a✝ : 0 ≤ uN;  a : t < uE 0 -/ linarith [h.1,k.1]
    --> n : ℕ;  ih : n ≤ uN → t < uE n → curve t ≤ -uB  ⊢ n + 1 ≤ uN → t < uE (n + 1) → curve t ≤ -uB
    | succ n ih => exact fun a b=>(lt_or_ge t (uE n)).elim (ih (by omega)) fun c=>piece H n a c b.le
  exact this _ le_rfl (h.2.trans_lt k.2)
end UU
end
end

-- Module One
def One.Facts : Prop :=
  (∀ «i» : ℕ, «i» < (2279 : ℕ) → ((((Numerics.«oL» «i» (0 : ℕ)) + (Numerics.«oL» «i» (1 : ℕ))) + (Numerics.«oL» «i» (2 : ℕ))) ≤ (Numerics.«oD» (Numerics.«oS» «i»)))) ∧
  (∀ «i» : ℕ, «i» < (844 : ℕ) → (∀ «k» : ℕ, «k» < (3 : ℕ) → (((Numerics.«oUp» «i» «k») < (2279 : ℕ)) ∧ … (the rest restates the numerics in Lean)
section
noncomputable section
namespace LL
open QM Numerics Finset
macro "sc" i:ident h:ident : tactic => `(tactic| refine Finset.sum_congr rfl fun $i $h => ?_)
macro "sring" : tactic => `(tactic| ((repeat (refine Finset.sum_congr rfl fun _ _ => ?_)); ring))
def pt (f:ℕ→ℝ) : Space := .toLp 2 fun k=>f k
lemma ap (e) : 0<oA e := Real.exp_pos _
lemma app (e f) : 0<oA e+oA f := add_pos (ap e) (ap f)
def gs (e l) := gto (oA e) (pt (oC e)) l
@[fun_prop] lemma tgs (e l) : Trial (gs e l) := trial_gto (ap e)
def b (i) := gs (oS i) fun k=>oL i k
@[fun_prop] lemma tb (i) : Trial (b i) := tgs _ _
def cm (n) (u:ℕ→Space→ℝ) (c:ℕ→ℝ) (x:Space) := ∑ i∈range n,c i*u i x
lemma tcm {n u c} (h:∀ i,Trial (u i)) : Trial (cm n u c) := Trial.sum _ fun i _=>by have:=h i;fun_prop
def L (n c) := cm n b c
@[fun_prop] lemma tL (n c) : Trial (L n c) := tcm tb
lemma X0 (e f k i j t) : oX e f k i j t=qm_product (oA e) (oC e k) i (oA f) (oC f k) j t := by
  simp only [qm_product]
  --> ⊢ oX e f k i j t = Real.exp (-(oA e * oA f / (oA e + oA f)) * (oC e k - oC f k) ^ 2) * qm_expansion i j t (1 / (2 * (oA e + oA f))) (oA f * (oC f k - oC e k) / (oA e + oA f)) (oA e * (oC e k - oC f k) / (oA e + oA f))
  induction i generalizing t with
  | zero =>
    --> ⊢ oX e f k 0 j t = … * qm_expansion 0 j t (1 / (2 * (oA e + oA f))) … …
    induction j generalizing t with
    --> ⊢ oX e f k 0 0 t = … * qm_expansion 0 0 t (1 / (2 * (oA e + oA f))) … …
    | zero => rw [oX,qm_expansion]; simp
    --> ih : ∀ (t : ℕ), oX e f k 0 j t = Real.exp (-(oA e * oA f / (oA e + oA f)) * (oC e k - oC f k) ^ 2) * qm_expansion 0 j t (1 / (2 * (oA e + oA f))) (oA f * (oC f k - oC e k) / (oA e + oA f)) (oA e * (oC e k - oC f k) / (oA e + oA f))
    --> ⊢ oX e f k 0 (j + 1) t = … * qm_expansion 0 (j + 1) t (1 / (2 * (oA e + oA f))) … …
    | succ j ih => rw [oX,qm_expansion]; simp only [gt_iff_lt,lt_irrefl,if_false,Nat.succ_pos,if_true,Nat.add_sub_cancel,ih]; split_ifs <;> ring
  --> ih : ∀ (t : ℕ), oX e f k i j t = Real.exp (-(oA e * oA f / (oA e + oA f)) * (oC e k - oC f k) ^ 2) * qm_expansion i j t (1 / (2 * (oA e + oA f))) (oA f * (oC f k - oC e k) / (oA e + oA f)) (oA e * (oC e k - oC f k) / (oA e + oA f))
  --> ⊢ oX e f k (i + 1) j t = … * qm_expansion (i + 1) j t (1 / (2 * (oA e + oA f))) … …
  | succ i ih => rw [oX,qm_expansion]; simp only [gt_iff_lt,Nat.succ_pos,if_true,Nat.add_sub_cancel,ih]; split_ifs <;> ring
def I (w f g:Space→ℝ) := ∫ x,w x*(f x*g x)
def ri (c) (x:Space) := 1/‖x-pt (oR c)‖
def rr (c) (x:Space) := ‖x-pt (oR c)‖
def one (_:Space) : ℝ := 1
@[fun_prop] lemma wri (c) : Weight (ri c) := by unfold ri;/-> ⊢ Weight fun x => 1 / ‖x - pt (oR c)‖ -/ fun_prop
@[fun_prop] lemma wrr (c) : Weight (rr c) := by unfold rr;/-> ⊢ Weight fun x => ‖x - pt (oR c)‖ -/ fun_prop
@[fun_prop] lemma wone : Weight one := by unfold one;/-> ⊢ Weight fun x => 1 -/ fun_prop
lemma int {w f g:Space→ℝ} (a:Weight w) (b:Trial f) (c:Trial g) : Integrable fun x=>w x*(f x*g x) := by fun_prop
lemma Cb (H:One.Facts) (c) {i j} (hi:i<2279) (hj:j<2279) (x y z) (hx:x+y+z≤2) : oCb c i j x y z=I (ri c) (b i) (gs (oS j) ![oL j 0+x,oL j 1+y,oL j 2+z]) := by
  have h1 := H.1 i (by simpa using hi)
  --> h1 : oL i 0 + oL i 1 + oL i 2 ≤ oD (oS i)
  have h2 := H.1 j (by simpa using hj)
  --> h2 : oL j 0 + oL j 1 + oL j 2 ≤ oD (oS j)
  unfold I ri b gs
  --> ⊢ oCb c i j x y z = ∫ (x_1 : Space), 1 / ‖x_1 - pt (oR c)‖ * (gto (oA (oS i)) (pt (oC (oS i))) (fun k => oL i ↑k) x_1 * gto (oA (oS j)) (pt (oC (oS j))) … x_1)
  rw [gto_coulomb (app _ _)]
  --> ⊢ oCb c i j x y z = 2 * Real.pi / (oA (oS i) + oA (oS j)) * hermiteSum (oA (oS i)) (pt (oC (oS i))) (fun k => oL i ↑k) (oA (oS j)) (pt (oC (oS j))) … fun t => hermiteCoulomb 0 (oA (oS i) + oA (oS j)) t (productCentre (oA (oS i)) (pt (oC (oS i))) (oA (oS j)) (pt (oC (oS j))) - pt (oR c))
  simp only [oCb,hermiteSum,X0]
  refine congrArg _ (sum_congr rfl fun t ht=>congrArg _ (sum_congr rfl fun u hu=>congrArg _ (sum_congr rfl fun v hv=>congrArg _ ?_)))
  --> t : ℕ;  ht : t ∈ range (oL i ↑0 + ![oL j 0 + x, oL j 1 + y, oL j 2 + z] 0 + 1);  u : ℕ
  --> hu : u ∈ range (oL i ↑1 + ![oL j 0 + x, oL j 1 + y, oL j 2 + z] 1 + 1);  v : ℕ
  --> hv : v ∈ range (oL i ↑2 + ![oL j 0 + x, oL j 1 + y, oL j 2 + z] 2 + 1)
  --> ⊢ oHC c (oS i) (oS j) t u v = hermiteCoulomb 0 (oA (oS i) + oA (oS j)) ![t, u, v] …
  simp at ht hu hv
  --> ht : t ≤ oL i 0 + (oL j 0 + x);  hu : u ≤ oL i 1 + (oL j 1 + y);  hv : v ≤ oL i 2 + (oL j 2 + z)
  rw [oHC,if_pos (by omega),hermiteCoulomb_eq_sum]
  simp only [zero_add]; rfl
lemma Vm (H:One.Facts) (c) (i) (hi:i<844) (j) (hj:j<844) : I (ri c) (b i) (b j)=oV c i j := by
  rw [oV,Cb H c (by omega) (by omega) _ _ _ (by omega)]; unfold b; congr 2; ext k; /-> k : Fin 3  ⊢ oL j ↑k = ![oL j 0 + 0, oL j 1 + 0, oL j 2 + 0] k -/ fin_cases k <;> rfl
lemma Rm (H:One.Facts) (c) (i) (hi:i<2279) (j) (hj:j<2279) : I (rr c) (b i) (b j)=oRs c i j := by
  have k {i j} (hi:i<2279) (hj:j<2279) (h:j≤ i) : I (rr c) (b i) (b j)=oRt c i j := by
    simp (disch:=omega) only [oRt,if_pos h,Cb H c hi hj,I,←integral_const_mul]
    simp (disch:=fun_prop) only [←integral_add]
    congr 1; ext x
    --> x : Space  ⊢ (long)
    have : rr c x=ri c x*‖x-pt (oR c)‖^2 := by
      unfold rr ri; by_cases h:‖x-pt (oR c)‖=0
      --> h : ‖x - pt (oR c)‖ = 0  ⊢ ‖x - pt (oR c)‖ = 1 / ‖x - pt (oR c)‖ * ‖x - pt (oR c)‖ ^ 2
      · simp [h]
      --> h : ¬‖x - pt (oR c)‖ = 0  ⊢ ‖x - pt (oR c)‖ = 1 / ‖x - pt (oR c)‖ * ‖x - pt (oR c)‖ ^ 2
      · field_simp
    have z a : oR a 2=0 := by simp [oR,nX]
    rw [this,EuclideanSpace.norm_sq_eq]; generalize b i x=B
    --> B : ℝ  ⊢ (long)
    simp [b,gs,gto,Fin.prod_univ_three,Fin.sum_univ_three,pt,oC,z]; ring
  unfold oRs; split_ifs with h
  --> h : j ≤ i  ⊢ I (rr c) (b i) (b j) = oRt c i j
  · exact k hi hj h
  --> h : ¬j ≤ i  ⊢ I (rr c) (b i) (b j) = oRt c j i
  · rw [←k hj hi (by omega)]; /-> ⊢ I (rr c) (b i) (b j) = I (rr c) (b j) (b i) -/ simp only [I,mul_comm]
lemma Om {n m} (i) (_:i<n) (j) (_:j< m) : I one (b i) (b j)=oO i j := by
  simp only [I,one,one_mul,b,gs,gto_overlap (app _ _),oO,X0,prod_range]; /-> ⊢ ∏ x, qm_overlap (oA (oS i)) ((pt (oC (oS i))).ofLp x) (oL i ↑x) (oA (oS j)) ((pt (oC (oS j))).ofLp x) (oL j ↑x) = ∏ i_1, qm_product (oA (oS i)) (oC (oS i) ↑i_1) (oL i ↑i_1) (oA (oS j)) (oC (oS j) ↑i_1) (oL j ↑i_1) 0 * √(Real.pi / (oA (oS i) + oA (oS j))) -/ rfl
def ui (c) := gto (-0.009) (pt (oY c)) 0
lemma uint (H:One.Facts) (c) (i) (hi:i<844) (j) (hj:j<844) : Integrable (fun x=>ui c x*(b i x*b j x)) ∧ I (ui c) (b i) (b j)=oU c i j := by
  have h1 := H.2.2.2.2.2.1 i (by simpa using hi)
  --> h1 : 1e-2 < oA (oS i)
  have h2 := H.2.2.2.2.2.1 j (by simpa using hj)
  --> h2 : 1e-2 < oA (oS j)
  constructor
  --> ⊢ Integrable (fun x => ui c x * (b i x * b j x)) volume
  · have T i (h:0.01<oA (oS i)) : Trial fun x=>Real.exp (0.0045*‖x-pt (oY c)‖^2)*b i x := by
      have : Trial fun x:Space=>Real.exp (0.0045*‖x-pt (oY c)‖^2-0.01*‖x-pt (oC (oS i))‖^2) := by
        generalize pt (oY c)=Y,pt (oC (oS i))=C
        --> Y C : Space  ⊢ Trial fun x => Real.exp (45e-4 * ‖x - Y‖ ^ 2 - 1e-2 * ‖x - C‖ ^ 2)
        refine Trial.exp_of_sq (a:=0.001) (by fun_prop) (by norm_num) (‖Y‖^2+‖C‖^2) fun x=>?_
        --> x : Space  ⊢ 45e-4 * ‖x - Y‖ ^ 2 - 1e-2 * ‖x - C‖ ^ 2 ≤ ‖Y‖ ^ 2 + ‖C‖ ^ 2 - 1e-3 * ‖x‖ ^ 2
        rw [norm_sub_sq_real,norm_sub_sq_real]
        --> ⊢ 45e-4 * (‖x‖ ^ 2 - 2 * inner ℝ x Y + ‖Y‖ ^ 2) - 1e-2 * (‖x‖ ^ 2 - 2 * inner ℝ x C + ‖C‖ ^ 2) ≤ ‖Y‖ ^ 2 + ‖C‖ ^ 2 - 1e-3 * ‖x‖ ^ 2
        nlinarith [(abs_le.1 (abs_real_inner_le_norm x Y)).1,real_inner_le_norm x C,sq_nonneg (‖x‖-4.5*‖Y‖),sq_nonneg (‖x‖-10*‖C‖),sq_nonneg ‖x‖,sq_nonneg ‖Y‖,sq_nonneg ‖C‖]
      convert this.tempered_mul (tempered_gto (A:=pt (oC (oS i))) (l:=fun k=>oL i k) (sub_pos.2 h).le) using 2
      --> x✝ : Space
      --> ⊢ Real.exp (45e-4 * ‖x✝ - pt (oY c)‖ ^ 2) * b i x✝ = gto (oA (oS i) - 1e-2) (pt (oC (oS i))) (fun k => oL i ↑k) x✝ * Real.exp (45e-4 * ‖x✝ - pt (oY c)‖ ^ 2 - 1e-2 * ‖x✝ - pt (oC (oS i))‖ ^ 2)
      simp only [b,gs,gto]; rw [mul_left_comm,mul_assoc,←Real.exp_add,←Real.exp_add]; congr 2; /-> ⊢ 45e-4 * ‖x✝ - pt (oY c)‖ ^ 2 + -oA (oS i) * ‖x✝ - pt (oC (oS i))‖ ^ 2 = -(oA (oS i) - 1e-2) * ‖x✝ - pt (oC (oS i))‖ ^ 2 + … -/ ring
    refine (int wone (T i h1) (T j h2)).congr (.of_forall fun x=>?_)
    --> x : Space
    --> ⊢ (fun x => one x * (Real.exp (45e-4 * ‖x - pt (oY c)‖ ^ 2) * b i x * (Real.exp (45e-4 * ‖x - pt (oY c)‖ ^ 2) * b j x))) x = (fun x => ui c x * (b i x * b j x)) x
    simp only [one,ui,gto,Pi.zero_apply,pow_zero,prod_const_one,one_mul]
    --> ⊢ … * … = Real.exp (- -9e-3 * ‖x - pt (oY c)‖ ^ 2) * (b i x * b j x)
    rw [mul_mul_mul_comm,←Real.exp_add]; congr 2; /-> ⊢ 45e-4 * ‖x - pt (oY c)‖ ^ 2 + 45e-4 * ‖x - pt (oY c)‖ ^ 2 = - -9e-3 * ‖x - pt (oY c)‖ ^ 2 -/ ring
  --> ⊢ I (ui c) (b i) (b j) = oU c i j
  · unfold I ui b gs; rw [gto_triple (by linarith),oU,prod_range]; /-> ⊢ ∏ k, qm_triple (oA (oS i)) ((pt (oC (oS i))).ofLp k) (oL i ↑k) (oA (oS j)) ((pt (oC (oS j))).ofLp k) (oL j ↑k) (-9e-3) ((pt (oY c)).ofLp k) (0 k) = ∏ i_1, qm_triple (oA (oS i)) (oC (oS i) ↑i_1) (oL i ↑i_1) (oA (oS j)) (oC (oS j) ↑i_1) (oL j ↑i_1) (-9e-3) (oY c ↑i_1) 0 -/ rfl
lemma bil {w n m u v} {M:ℕ→ℕ→ℝ} (h:∀ i<n,∀ j< m,Integrable (fun x=>w x*(u i x*v j x)) ∧ I w (u i) (v j)=M i j) (c d) :
    Integrable (fun x=>w x*(cm n u c x*cm m v d x)) ∧ I w (cm n u c) (cm m v d)=∑ i∈range n,c i*∑ j∈range m,M i j*d j := by
  simp only [←mem_range] at h
  --> h : ∀ i ∈ range n, ∀ j ∈ range m, Integrable (fun x => w x * (u i x * v j x)) volume ∧ I w (u i) (v j) = M i j
  have e x : w x*(cm n u c x*cm m v d x)=∑ i∈range n,c i*∑ j∈range m,w x*(u i x*v j x)*d j := by
    unfold cm; rw [sum_mul_sum]; simp only [mul_sum]; /-> ⊢ ∑ x_1 ∈ range n, ∑ i ∈ range m, w x * (c x_1 * u x_1 x * (d i * v i x)) = ∑ x_1 ∈ range n, ∑ i ∈ range m, c x_1 * (w x * (u x_1 x * v i x) * d i) -/ sring
  have a i hi j hj := (h i hi j hj).1.mul_const (d j)
  --> a : ∀ i ∈ range n, ∀ j ∈ range m, Integrable (fun x => w x * (u i x * v j x) * d j) volume
  have a' i hi := (integrable_finsetSum _ (a i hi)).const_mul (c i)
  --> a' : ∀ i ∈ range n, Integrable (fun x => c i * ∑ i_1 ∈ range m, w x * (u i x * v i_1 x) * d i_1) volume
  simp only [I,e]
  --> ⊢ Integrable (fun x => ∑ i ∈ range n, c i * ∑ j ∈ range m, w x * (u i x * v j x) * d j) volume ∧ ∫ (x : Space), ∑ i ∈ range n, c i * ∑ j ∈ range m, w x * (u i x * v j x) * d j = …
  refine ⟨integrable_finsetSum _ a',?_⟩
  --> ⊢ ∫ (x : Space), ∑ i ∈ range n, c i * ∑ j ∈ range m, w x * (u i x * v j x) * d j = ∑ i ∈ range n, c i * ∑ j ∈ range m, M i j * d j
  rw [integral_finsetSum _ a']; sc i hi
  --> i : ℕ;  hi : i ∈ range n
  --> ⊢ ∫ (a : Space), c i * ∑ i_1 ∈ range m, w a * (u i a * v i_1 a) * d i_1 ∂volume = c i * ∑ j ∈ range m, M i j * d j
  rw [integral_const_mul,integral_finsetSum _ (a i hi)]; congr 1; sc j hj
  --> j : ℕ;  hj : j ∈ range m  ⊢ ∫ (a : Space), w a * (u i a * v j a) * d j ∂volume = M i j * d j
  rw [integral_mul_const,←(h i hi j hj).2]; /-> ⊢ (∫ (a : Space), w a * (u i a * v j a) ∂volume) * d j = I w (u i) (v j) * d j -/ rfl
lemma LLm {w n m} {M:ℕ→ℕ→ℝ} (hw:Weight w) (h:∀ i<n,∀ j< m,I w (b i) (b j)=M i j) (c d) : I w (L n c) (L m d)=∑ i∈range n,c i*∑ j∈range m,M i j*d j :=
  (bil (fun i hi j hj=>⟨int hw (tb i) (tb j),h i hi j hj⟩) c d).2
def C (n) (u:ℕ→ℕ→ℝ) (z) := cm 331 (fun c=>L n (u c)) z
@[fun_prop] lemma tC (n u z) : Trial (C n u z) := tcm fun _=>tL _ _
lemma qd (n M z) : quad n M z=∑ i∈range n,z i*∑ j∈range n,M i j*z j := by simp only [quad,mul_sum,mul_assoc]
lemma CC {w n m} {M:ℕ→ℕ→ℝ} (hw:Weight w) (h:∀ i<n,∀ j< m,I w (b i) (b j)=M i j) (u v z) : I w (C n u z) (C m v z)=quad 331 (fun c d=>∑ i∈range n,u c i*∑ j∈range m,M i j*v d j) z := by
  rw [qd]; /-> ⊢ I w (C n u z) (C m v z) = ∑ i ∈ range 331, z i * ∑ j ∈ range 331, (∑ i_1 ∈ range n, u i i_1 * ∑ j_1 ∈ range m, M i_1 j_1 * v j j_1) * z j -/ exact (bil (fun i _ j _=>⟨int hw (tL _ _) (tL _ _),LLm hw h _ _⟩) z z).2
lemma pad {n m} (h:n≤ m) (f:ℕ→ℝ) : ∑ i∈range m,(if i<n then f i else 0)=∑ i∈range n,f i := by
  rw [←sum_filter]; congr 1; ext; simp; omega
lemma Lpad {n m} (h:n≤ m) (c:ℕ→ℝ) (x) : L m (fun i=>if i<n then c i else 0) x=L n c x := by simp only [L,cm,ite_mul,zero_mul,pad h]
lemma Lsub (n) (c d:ℕ→ℝ) (x) : L n (fun i=>c i-d i) x=L n c x-L n d x := by simp [L,cm,sub_mul]
lemma Lsum (n m) (c:ℕ→ℝ) (d:ℕ→ℕ→ℝ) (x) : L n (fun i=>∑ k∈range m,c k*d k i) x=∑ k∈range m,c k*L n (d k) x := by
  simp only [L,cm,sum_mul,mul_sum,mul_assoc]; /-> ⊢ ∑ x_1 ∈ range n, ∑ x_2 ∈ range m, c x_2 * (d x_2 x_1 * b x_1 x) = ∑ k ∈ range m, ∑ i ∈ range n, c k * (d k i * b i x) -/ exact sum_comm
lemma sdl {i n} (h:i<n) (f:ℕ→ℝ) : ∑ j∈range n,dl i j*f j=f i := by simp [dl,h]
def A (c) (f g:Space→ℝ) := form₁ (fun x=> -7.21/‖x-pt (oR c)‖) f g-(-0.53045)*∫ x,f x*g x
lemma fA (c) : IsForm Trial (A c) := (isL2Form_form₁ (by fun_prop)).shift _
lemma Acm (a) {n u c f} (h:∀ i,Trial (u i)) (hf:Trial f) : A a f (cm n u c)=∑ i∈range n,c i*A a f (u i) := by
  induction n with
  --> ⊢ A a f (cm 0 u c) = ∑ i ∈ range 0, c i * A a f (u i)
  | zero => have : cm 0 u c=fun _=>0 := rfl
            --> this : cm 0 u c = fun x => 0
            simp [this,A,form₁,pd]
  | succ n ih =>
    --> ih : A a f (cm n u c) = ∑ i ∈ range n, c i * A a f (u i)
    --> ⊢ A a f (cm (n + 1) u c) = ∑ i ∈ range (n + 1), c i * A a f (u i)
    have : cm (n+1) u c=c n•u n+cm n u c := by ext; /-> x✝ : Space  ⊢ cm (n + 1) u c x✝ = (c n • u n + cm n u c) x✝ -/ simp [cm,sum_range_succ,add_comm]
    rw [this,(fA a).linear f hf _ _ _ (h n) (tcm h),ih,sum_range_succ,add_comm]
lemma Icm {w n u c f} (hw:Weight w) (h:∀ i,Trial (u i)) (hf:Trial f) : I w (cm n u c) f=∑ i∈range n,c i*I w (u i) f := by
  simp only [I,←integral_const_mul]
  --> ⊢ ∫ (x : Space), w x * (cm n u c x * f x) = ∑ i ∈ range n, ∫ (a : Space), c i * (w a * (u i a * f a))
  rw [←integral_finsetSum _ fun i _=>(int hw (h i) hf).const_mul _]; congr 1; ext x
  --> x : Space  ⊢ w x * (cm n u c x * f x) = ∑ i ∈ range n, c i * (w x * (u i x * f x))
  simp only [cm,sum_mul,mul_sum]; sc i hi; /-> i : ℕ;  hi : i ∈ range n  ⊢ w x * (c i * u i x * f x) = c i * (w x * (u i x * f x)) -/ ring
lemma Kb (H:One.Facts) {i} (hi:i<844) (x) : L 2279 (oK · i) x=0.53045*b i x-lap (b i) x/2 := by
  have e n : L n (oK · i) x=0.53045*L n (dl i) x-(∑ k∈range 3,((oL i k:ℝ)*(oL i k-1)*L n (dl (oDn i k)) x-2*oA (oS i)*(2*oL i k+1)*L n (dl i) x+4*oA (oS i)^2*L n (dl (oUp i k)) x))/2 := by
    simp only [oK,sum_range_succ,sum_range_zero,zero_add]
    simp only [L,cm,mul_sum,←sum_sub_distrib,←sum_add_distrib,sum_div]; sring
  have d {j} (h:j<2279) : L 2279 (dl j) x=b j x := by unfold L cm; /-> ⊢ ∑ i ∈ range 2279, dl j i * b i x = b j x -/ exact sdl h (fun i=>b i x)
  rw [e,d (by omega)]; refine congrArg (fun y:ℝ=>0.53045*b i x-y/2) ?_
  --> ⊢ ∑ k ∈ range 3, (↑(oL i k) * (↑(oL i k) - 1) * L 2279 (dl (oDn i k)) x - 2 * oA (oS i) * (2 * ↑(oL i k) + 1) * b i x + 4 * oA (oS i) ^ 2 * L 2279 (dl (oUp i k)) x) = lap (b i) x
  conv_rhs => rw [b,gs,lap_gto]
  --> ⊢ … = (fun x => ∑ k, (↑(oL i ↑k) * (↑(oL i ↑k) - 1) * gto (oA (oS i)) (pt (oC (oS i))) (Function.update (fun k => oL i ↑k) k (oL i ↑k - 2)) x - 2 * oA (oS i) * (2 * ↑(oL i ↑k) + 1) * gto (oA (oS i)) (pt (oC (oS i))) (fun k => oL i ↑k) x + 4 * oA (oS i) ^ 2 * gto (oA (oS i)) (pt (oC (oS i))) (Function.update (fun k => oL i ↑k) k (oL i ↑k + 2)) x)) x
  rw [sum_range]; sc k hk
  --> k : Fin 3;  hk : k ∈ univ
  --> ⊢ ↑(oL i ↑k) * (↑(oL i ↑k) - 1) * L 2279 (dl (oDn i ↑k)) x - … * b i x + 4 * oA (oS i) ^ 2 * L 2279 (dl (oUp i ↑k)) x = ↑(oL i ↑k) * (↑(oL i ↑k) - 1) * gto (oA (oS i)) (pt (oC (oS i))) (Function.update (fun k => oL i ↑k) k (oL i ↑k - 2)) x - 2 * oA (oS i) * (2 * ↑(oL i ↑k) + 1) * … + …
  obtain ⟨p,q,r,s,t⟩ := H.2.1 i (by simpa using hi) k (by simp)
  --> p : oUp i ↑k < 2279;  q : oDn i ↑k < 2279;  r : oS (oUp i ↑k) = oS i;  s : oS (oDn i ↑k) = oS i
  --> t : ∀ l < 3, (oL (oUp i ↑k) l = if l = ↑k then oL i ↑k + 2 else oL i l) ∧ oL (oDn i ↑k) l = if l = ↑k then oL i ↑k - 2 else oL i l
  have u : (fun l:Fin 3=>oL (oUp i k) l)=Function.update (fun l:Fin 3=>oL i l) k (oL i k+2) := by
    ext l; /-> l : Fin 3  ⊢ oL (oUp i ↑k) ↑l = Function.update (fun l => oL i ↑l) k (oL i ↑k + 2) l -/ simp [(t l (by simp)).1,Function.update_apply,Fin.ext_iff]
  have v : (fun l:Fin 3=>oL (oDn i k) l)=Function.update (fun l:Fin 3=>oL i l) k (oL i k-2) := by
    ext l; /-> l : Fin 3  ⊢ oL (oDn i ↑k) ↑l = Function.update (fun l => oL i ↑l) k (oL i ↑k - 2) l -/ simp [(t l (by simp)).2,Function.update_apply,Fin.ext_iff]
  rw [d p,d q]; /-> ⊢ ↑(oL i ↑k) * (↑(oL i ↑k) - 1) * b (oDn i ↑k) x - … + 4 * oA (oS i) ^ 2 * b (oUp i ↑k) x = … -/ simp only [b,gs,r,s,u,v]
lemma AL (H:One.Facts) (a c) {f} (hf:Trial f) : A a (L 844 c) f=I one (L 2279 fun j=>∑ i∈range 844,c i*oK j i) f-7.21*I (ri a) (L 844 c) f := by
  rw [show (L 2279 fun j=>∑ i∈range 844,c i*oK j i)=cm 844 (fun i=>L 2279 (oK · i)) c from funext (Lsum _ _ _ _),(fA a).symm _ _ (tL _ _) hf,Icm wone (fun _=>tL _ _) hf,L,Acm a tb hf,Icm (wri a) tb hf,mul_sum,←sum_sub_distrib]
  --> ⊢ ∑ i ∈ range 844, c i * A a f (b i) = ∑ x ∈ range 844, (c x * I one (L 2279 fun x_1 => oK x_1 x) f - 7.21 * (c x * I (ri a) (b x) f))
  sc i hi
  --> i : ℕ;  hi : i ∈ range 844
  --> ⊢ c i * A a f (b i) = c i * I one (L 2279 fun x => oK x i) f - 7.21 * (c i * I (ri a) (b i) f)
  rw [(fA a).symm _ _ hf (tb i),A,green₁ (v:=fun x=> -7.21/‖x-pt (oR a)‖) (h:=fun x=>L 2279 (oK · i) x-0.53045*b i x-7.21*(ri a x*b i x)) [] (by fun_prop) (tb i) hf (by fun_prop) (fun x _=>contDiff_gto.contDiffAt) (fun x _=>by rw [Kb H (mem_range.1 hi),ri];/-> x : Space;  x✝ : x ∉ []  ⊢ -lap (b i) x / 2 + -7.21 / ‖x - pt (oR a)‖ * b i x = 0.53045 * b i x - lap (b i) x / 2 - 0.53045 * b i x - 7.21 * (1 / ‖x - pt (oR a)‖ * b i x) -/ ring)]
  --> ⊢ c i * ((∫ (x : Space), (L 2279 (fun x => oK x i) x - 0.53045 * b i x - 7.21 * (ri a x * b i x)) * f x) - -0.53045 * ∫ (x : Space), b i x * f x) = …
  simp only [I,one,one_mul,sub_mul,mul_assoc]
  --> ⊢ c i * ((∫ (x : Space), L 2279 (fun x => oK x i) x * f x - 0.53045 * (b i x * f x) - 7.21 * (ri a x * (b i x * f x))) - …) = (c i * ∫ (x : Space), L 2279 (fun x => oK x i) x * f x) - 7.21 * (c i * ∫ (x : Space), ri a x * (b i x * f x))
  simp (disch:=fun_prop) only [integral_sub,integral_const_mul]; /-> ⊢ c i * ((((∫ (a : Space), L 2279 (fun x => oK x i) a * f a) - 0.53045 * ∫ (a : Space), b i a * f a) - 7.21 * ∫ (a_1 : Space), ri a a_1 * (b i a_1 * f a_1)) - …) = … -/ ring
lemma AC (H:One.Facts) (a z) {f} (hf:Trial f) : A a (C 844 (oW a) z) f=I one (C 2279 (oKw a) z) f-7.21*I (ri a) (C 844 (oW a) z) f := by
  rw [(fA a).symm _ _ (tC _ _ _) hf,C,C,Acm a (fun _=>tL _ _) hf,Icm wone (fun _=>tL _ _) hf,Icm (wri a) (fun _=>tL _ _) hf,mul_sum,←sum_sub_distrib]
  --> ⊢ ∑ i ∈ range 331, z i * A a f (L 844 (oW a i)) = ∑ x ∈ range 331, (z x * I one (L 2279 (oKw a x)) f - 7.21 * (z x * I (ri a) (L 844 (oW a x)) f))
  sc i hi
  --> i : ℕ;  hi : i ∈ range 331
  --> ⊢ z i * A a f (L 844 (oW a i)) = z i * I one (L 2279 (oKw a i)) f - 7.21 * (z i * I (ri a) (L 844 (oW a i)) f)
  rw [(fA a).symm _ _ hf (tL _ _),AL H _ _ hf]; unfold oKw; /-> ⊢ z i * (I one (L 2279 fun j => ∑ i_1 ∈ range 844, oW a i i_1 * oK j i_1) f - 7.21 * I (ri a) (L 844 (oW a i)) f) = z i * I one (L 2279 fun j => ∑ i_1 ∈ range 844, oW a i i_1 * oK j i_1) f - … -/ ring
lemma few (a) : IndexLE Trial (fun f=>A a f f) 91 := by
  simp only [A,←sq]
  --> ⊢ IndexLE Trial (fun f => form₁ (fun x => -7.21 / ‖x - pt (oR a)‖) f f - -0.53045 * ∫ (x : Space), f x ^ 2) 91
  refine fewBelow_trial (k:=91) (v:=fun x=> -7.21/‖x-pt (oR a)‖) (ρ:= -0.53045) (by fun_prop) ?_
  --> ⊢ FewBelow Test (form₁ fun x => -7.21 / ‖x - pt (oR a)‖) (-0.53045) 91
  refine IndexLE.of_conditions (isL2Form_form₁ wone).test.toIsSubspace (hydrogenShells 6) (fun q f=>∫ x,hydrogenState 7.21 q (x-pt (oR a))*f x) (fun q hq=>linearOn_overlap fun f hf=>?_) (by decide +kernel) fun f hf h=>?_
  --> q : ℕ × ℤ × ℕ;  hq : q ∈ hydrogenShells 6;  f : Space → ℝ;  hf : Test f
  --> ⊢ Integrable (fun x => hydrogenState 7.21 q (x - pt (oR a)) * f x) volume
  · exact hf.integrable_mul ((trial_hydrogenState (Z:=7.21) (by norm_num) hq).continuous.comp (by fun_prop))
  --> f : Space → ℝ;  hf : Test f
  --> h : ∀ a_1 ∈ hydrogenShells 6, ∫ (x : Space), hydrogenState 7.21 a_1 (x - pt (oR a)) * f x = 0
  --> ⊢ 0 ≤ form₁ (fun x => -7.21 / ‖x - pt (oR a)‖) f f - -0.53045 * ∫ (x : Space), f x ^ 2
  · have k := hydrogen_shells (Z:=7.21) (by norm_num) (pt (oR a)) 6 hf
    --> k : (bohrLevel 7.21 6 * ∫ (x : Space), f x ^ 2) - ∑ q ∈ hydrogenShells 6, (bohrLevel 7.21 6 - bohrLevel 7.21 (q.2.2 + q.1)) * (∫ (x : Space), hydrogenState 7.21 q (x - pt (oR a)) * f x) ^ 2 ≤ form₁ (fun x => -7.21 / ‖x - pt (oR a)‖) f f
    rw [sum_eq_zero fun q hq=>by rw [h q hq];simp,show bohrLevel 7.21 6= -0.53045 by norm_num [bohrLevel]] at k
    --> k : (-0.53045 * ∫ (x : Space), f x ^ 2) - 0 ≤ form₁ (fun x => -7.21 / ‖x - pt (oR a)‖) f f
    linarith
lemma qadd (n) (M N:ℕ→ℕ→ℝ) (z) : quad n (fun i j=>M i j+N i j) z=quad n M z+quad n N z := by simp [quad,mul_add,add_mul,sum_add_distrib]
lemma qout (n) (u z:ℕ→ℝ) : quad n (fun i j=>u i*u j) z=(∑ i∈range n,u i*z i)^2 := by rw [sq,sum_mul_sum,quad]; sring
lemma centre (H:One.Facts) (a) (ha:a<3) {f} (hf:Trial f) (z:ℕ→ℝ) (hz:∀ i<91,z (58+91*a+i)=A a (L 844 (oW (a+6) i)) f) :
    2*I one (C 844 (oW (a+3)) z) f-quad 331 (oQ a) z≤A a f f+0.21*I (ri a) f f := by
  let w := C 844 (oW a) z
  let h := C 2279 (oh a) z
  have tw:Trial w := tC _ _ _
  have th:Trial h := tC _ _ _
  have td := (fA a).closed (-1) _ _ tw hf
  --> td : Trial (-1 • w + f)
  have k := (fA a).finite_rank_le (u:=fun i=>L 844 (oW (a+6) i)) (d:=fun _=>1) (few a) (fun _ _=>tL _ _) (by simp) (by
    --> ⊢ psd 91 fun i j => -A a (L 844 (oW (a + 6) i)) (L 844 (oW (a + 6) j)) - if i = j then 1 else 0
    simp only [AL H _ _ (tL _ _),LLm wone Om,LLm (wri a) (Vm H a)]
    --> ⊢ psd 91 fun i j => -(∑ i_1 ∈ range 2279, (∑ i_2 ∈ range 844, oW (a + 6) i i_2 * oK i_1 i_2) * ∑ j_1 ∈ range 844, oO i_1 j_1 * oW (a + 6) j j_1 - 7.21 * ∑ i_1 ∈ range 844, oW (a + 6) i i_1 * ∑ j_1 ∈ range 844, oV a i_1 j_1 * oW (a + 6) j j_1) - if i = j then 1 else 0
    exact H.2.2.1 a (by simpa using ha)) _ td
  --> k : 0 ≤ A a (-1 • w + f) (-1 • w + f) + ∑ i ∈ range 91, A a (L 844 (oW (a + 6) i)) (-1 • w + f) ^ 2 / 1
  have e : ∀ i∈range 91,A a (L 844 (oW (a+6) i)) ((-1:ℝ)•w+f)^2/1=(∑ c∈range 331,oE a i c*z c)^2 := by
    intro i hi; rw [mem_range] at hi
    --> i : ℕ;  hi : i < 91
    have v c : oE a i c=dl (58+91*a+i) c-A a (L 844 (oW (a+6) i)) (L 844 (oW a c)) := by
      rw [AL H _ _ (tL _ _),LLm wone Om,LLm (wri a) (Vm H a)]; /-> ⊢ oE a i c = dl (58 + 91 * a + i) c - (∑ i_1 ∈ range 2279, (∑ i_2 ∈ range 844, oW (a + 6) i i_2 * oK i_1 i_2) * ∑ j ∈ range 844, oO i_1 j * oW a c j - 7.21 * ∑ i_1 ∈ range 844, oW (a + 6) i i_1 * ∑ j ∈ range 844, oV a i_1 j * oW a c j) -/ rfl
    simp only [v,sub_mul,sum_sub_distrib]
    --> ⊢ … = (∑ x ∈ range 331, dl (58 + 91 * a + i) x * z x - ∑ x ∈ range 331, A a (L 844 (oW (a + 6) i)) (L 844 (oW a x)) * z x) ^ 2
    rw [sdl (by omega),hz i hi,(fA a).linear _ (tL _ _) _ _ _ tw hf]
    --> ⊢ (-1 * A a (L 844 (oW (a + 6) i)) w + A a (L 844 (oW (a + 6) i)) f) ^ 2 / 1 = (A a (L 844 (oW (a + 6) i)) f - …) ^ 2
    unfold w C; rw [Acm a (fun _=>tL _ _) (tL _ _)]; simp only [mul_comm (z _)]; /-> ⊢ (-1 * … + A a (L 844 (oW (a + 6) i)) f) ^ 2 / 1 = (A a (L 844 (oW (a + 6) i)) f - ∑ x ∈ range 331, A a (L 844 (oW (a + 6) i)) (L 844 (oW a x)) * z x) ^ 2 -/ ring
  rw [sum_congr rfl e,(fA a).linear _ td _ _ _ tw hf,(fA a).symm _ _ td tw,(fA a).symm _ _ td hf,(fA a).linear _ tw _ _ _ tw hf,(fA a).linear _ hf _ _ _ tw hf,(fA a).symm f w hf tw] at k
  --> k : 0 ≤ -1 * (-1 * A a w w + A a w f) + (-1 * A a w f + A a f f) + ∑ x ∈ range 91, (∑ c ∈ range 331, oE a x c * z c) ^ 2
  have a1 := AC H a z hf
  --> a1 : A a (C 844 (oW a) z) f = I one (C 2279 (oKw a) z) f - 7.21 * I (ri a) (C 844 (oW a) z) f
  have a2 := AC H a z tw
  --> a2 : A a (C 844 (oW a) z) w = I one (C 2279 (oKw a) z) w - 7.21 * I (ri a) (C 844 (oW a) z) w
  have e1 : I (rr a) h h=quad 331 (o_hh a) z := CC (wrr a) (Rm H a) _ _ _
  have e2 : I one h w=quad 331 (o_hw a) z := CC wone Om _ _ _
  have e3 : I (ri a) w w=quad 331 (o_ww a) z := CC (wri a) (Vm H a) _ _ _
  have e4 : I one (C 2279 (oKw a) z) w=quad 331 (o_kw a) z := CC wone Om _ _ _
  have e5 : I one h f=I one (C 2279 (oKw a) z) f-I one (C 844 (oW (a+3)) z) f := by
    unfold I; rw [←integral_sub (by fun_prop) (by fun_prop)]; congr 1; ext x
    --> x : Space
    --> ⊢ one x * (h x * f x) = one x * (C 2279 (oKw a) z x * f x) - one x * (C 844 (oW (a + 3)) z x * f x)
    unfold h oh; simp only [C,cm,Lsub,Lpad (show 844≤2279 by omega),mul_sub,sum_sub_distrib]; /-> ⊢ one x * ((∑ x_1 ∈ range 331, z x_1 * L 2279 (oKw a x_1) x - ∑ x_1 ∈ range 331, z x_1 * L 844 (oW (a + 3) x_1) x) * f x) = one x * ((∑ x_1 ∈ range 331, z x_1 * L 2279 (oKw a x_1) x) * f x) - one x * ((∑ x_1 ∈ range 331, z x_1 * L 844 (oW (a + 3) x_1) x) * f x) -/ ring
  have p : 0≤I (rr a) h h-14.42*I one h w+51.9841*I (ri a) w w+0.42*I one h f-3.0282*I (ri a) w f+0.0441*I (ri a) f f := by
    clear_value w h
    simp only [I,←integral_const_mul]
    --> ⊢ 0 ≤ (((((∫ (x : Space), rr a x * (h x * h x)) - ∫ (a : Space), 14.42 * (one a * (h a * w a))) + ∫ (a_1 : Space), 51.9841 * (ri a a_1 * (w a_1 * w a_1))) + ∫ (a : Space), 0.42 * (one a * (h a * f a))) - ∫ (a_1 : Space), 3.0282 * (ri a a_1 * (w a_1 * f a_1))) + ∫ (a_1 : Space), 441e-4 * (ri a a_1 * (f a_1 * f a_1))
    simp (disch:=fun_prop) only [←integral_add,←integral_sub]
    --> ⊢ 0 ≤ ∫ (a_1 : Space), rr a a_1 * (h a_1 * h a_1) - 14.42 * (one a_1 * (h a_1 * w a_1)) + … + 0.42 * (one a_1 * (h a_1 * f a_1)) - … + …
    refine integral_nonneg_of_ae ?_
    --> ⊢ 0 ≤ᵐ[volume] fun a_1 => …
    filter_upwards [volume.ae_ne (pt (oR a))] with x hx
    --> x : Space;  hx : x ≠ pt (oR a)
    --> ⊢ 0 x ≤ rr a x * (h x * h x) - 14.42 * (one x * (h x * w x)) + 51.9841 * (ri a x * (w x * w x)) + 0.42 * (one x * (h x * f x)) - 3.0282 * (ri a x * (w x * f x)) + 441e-4 * (ri a x * (f x * f x))
    have r := norm_pos_iff.2 (sub_ne_zero.2 hx)
    --> r : 0 < ‖x - pt (oR a)‖
    simp only [rr,ri,one,Pi.zero_apply]; generalize ‖x-pt (oR a)‖=R at r
    --> R : ℝ;  r : 0 < R
    --> ⊢ 0 ≤ R * (h x * h x) - 14.42 * (1 * (h x * w x)) + 51.9841 * (1 / R * (w x * w x)) + 0.42 * (1 * (h x * f x)) - 3.0282 * (1 / R * (w x * f x)) + 441e-4 * (1 / R * (f x * f x))
    refine le_of_le_of_eq (show 0≤(R*h x-7.21*w x+0.21*f x)^2/R by positivity) ?_
    --> ⊢ (R * h x - 7.21 * w x + 0.21 * f x) ^ 2 / R = …
    field_simp; /-> ⊢ … = R * h x * (R * h x - w x * 14.42) + w x ^ 2 * 51.9841 + R * h x * f x * 0.42 - w x * f x * 3.0282 + f x ^ 2 * 441e-4 -/ ring
  unfold oQ
  --> ⊢ 2 * I one (C 844 (oW (a + 3)) z) f - quad 331 (fun c d => 1 / 0.21 * (o_hh a c d - 14.42 * o_hw a c d + 51.9841 * o_ww a c d) + (o_kw a c d - 7.21 * o_ww a c d) + ∑ i ∈ range 91, oE a i c * oE a i d) z ≤ A a f f + 0.21 * I (ri a) f f
  rw [qadd,qadd,quad_sum]; simp only [qout]
  --> ⊢ 2 * I one (C 844 (oW (a + 3)) z) f - (quad 331 (fun c d => …) z + quad 331 (fun c d => o_kw a c d - 7.21 * o_ww a c d) z + ∑ x ∈ range 91, (∑ i ∈ range 331, oE a x i * z i) ^ 2) ≤ A a f f + 0.21 * I (ri a) f f
  simp only [quad_mul,qadd,quad_sub]
  --> ⊢ 2 * I one (C 844 (oW (a + 3)) z) f - (1 / 0.21 * (quad 331 (o_hh a) z - 14.42 * quad 331 (o_hw a) z + 51.9841 * quad 331 (o_ww a) z) + (quad 331 (o_kw a) z - 7.21 * quad 331 (o_ww a) z) + …) ≤ A a f f + 0.21 * I (ri a) f f
  simp only [w] at *
  --> tw : Trial (C 844 (oW a) z);  td : Trial (-1 • C 844 (oW a) z + f)
  --> k : 0 ≤ -1 * (-1 * A a (C 844 (oW a) z) (C 844 (oW a) z) + A a (C 844 (oW a) z) f) + (-1 * A a (C 844 (oW a) z) f + A a f f) + …
  --> e : ∀ i ∈ range 91, A a (L 844 (oW (a + 6) i)) (-1 • C 844 (oW a) z + f) ^ 2 / 1 = …
  --> a2 : A a (C 844 (oW a) z) (C 844 (oW a) z) = I one (C 2279 (oKw a) z) (C 844 (oW a) z) - 7.21 * I (ri a) (C 844 (oW a) z) (C 844 (oW a) z)
  --> e2 : I one h (C 844 (oW a) z) = quad 331 (o_hw a) z
  --> e3 : I (ri a) (C 844 (oW a) z) (C 844 (oW a) z) = quad 331 (o_ww a) z
  --> e4 : I one (C 2279 (oKw a) z) (C 844 (oW a) z) = quad 331 (o_kw a) z
  --> p : 0 ≤ I (rr a) h h - 14.42 * I one h (C 844 (oW a) z) + 51.9841 * I (ri a) (C 844 (oW a) z) (C 844 (oW a) z) + 0.42 * I one h f - 3.0282 * I (ri a) (C 844 (oW a) z) f + 441e-4 * I (ri a) f f
  linarith
def G (c) (x:Space) := Real.exp (-0.009*‖x-pt (oY c)‖^2)
@[fun_prop] lemma tG (c) : Trial (G c) := by unfold G; /-> ⊢ Trial fun x => Real.exp (-9e-3 * ‖x - pt (oY c)‖ ^ 2) -/ fun_prop (disch:=positivity)
lemma upiece (H:One.Facts) (a) {f} (hf:Trial f) (z) : 2*I one (C 844 (os a) z) f-(1/0.57)*quad 331 (o_ss a) z≤0.57*I (G a) f f := by
  obtain ⟨i,e⟩ := bil (n:=331) (m:=331) (fun c _ d _=>bil (uint H a) (os a c) (os a d)) z z
  --> i : Integrable (fun x => ui a x * (cm 331 (fun c => cm 844 b (os a c)) z x * cm 331 (fun d => cm 844 b (os a d)) z x)) volume
  --> e : I (ui a) (cm 331 (fun c => cm 844 b (os a c)) z) (cm 331 (fun d => cm 844 b (os a d)) z) = ∑ i ∈ range 331, z i * ∑ j ∈ range 331, (∑ i_1 ∈ range 844, os a i i_1 * ∑ j_1 ∈ range 844, oU a i_1 j_1 * os a j j_1) * z j
  rw [←qd] at e
  --> e : … = quad 331 (fun i j => ∑ i_1 ∈ range 844, …) z
  change I _ (C 844 (os a) z) (C 844 (os a) z)=quad 331 (o_ss a) z at e
  --> e : I (ui a) (C 844 (os a) z) (C 844 (os a) z) = quad 331 (o_ss a) z
  change Integrable (fun x=>ui a x*(C 844 (os a) z x*C 844 (os a) z x)) at i
  rw [←e,sub_le_comm]; simp only [I,←integral_const_mul]
  --> ⊢ (∫ (a_1 : Space), 2 * (one a_1 * (C 844 (os a) z a_1 * f a_1))) - ∫ (a_1 : Space), 0.57 * (G a a_1 * (f a_1 * f a_1)) ≤ ∫ (a_1 : Space), 1 / 0.57 * (ui a a_1 * (C 844 (os a) z a_1 * C 844 (os a) z a_1))
  rw [←integral_sub (by fun_prop) (by fun_prop)]
  --> ⊢ ∫ (a_1 : Space), … - 0.57 * (G a a_1 * (f a_1 * f a_1)) ≤ …
  refine integral_mono (by fun_prop) (i.const_mul _) fun x=>?_
  --> x : Space
  --> ⊢ 2 * (one x * (C 844 (os a) z x * f x)) - 0.57 * (G a x * (f x * f x)) ≤ 1 / 0.57 * (ui a x * (C 844 (os a) z x * C 844 (os a) z x))
  have : ui a x=(G a x)⁻¹ := by simp [ui,gto,G,Real.exp_neg]
  have p : 0<G a x := Real.exp_pos _
  simp only [this,one]; generalize C 844 (os a) z x=s
  --> s : ℝ  ⊢ 2 * (1 * (s * f x)) - 0.57 * (G a x * (f x * f x)) ≤ 1 / 0.57 * ((G a x)⁻¹ * (s * s))
  rw [←sub_nonneg]
  --> ⊢ 0 ≤ 1 / 0.57 * ((G a x)⁻¹ * (s * s)) - (2 * (1 * (s * f x)) - 0.57 * (G a x * (f x * f x)))
  refine le_of_le_of_eq (show 0≤(s-0.57*G a x*f x)^2/(0.57*G a x) by positivity) ?_
  --> ⊢ (s - 0.57 * G a x * f x) ^ 2 / (0.57 * G a x) = …
  field_simp; /-> ⊢ (s - 0.57 * G a x * f x) ^ 2 = s ^ 2 - 0.57 * G a x * f x * (s * 2 - 0.57 * G a x * f x) -/ ring
def ph (p) := L 156 (oP p)
@[fun_prop] lemma tph (p) : Trial (ph p) := tL _ _
def v1 (x) := 0.57*G 0 x+0.57*G 1 x-4*ri 0 x-ri 1 x-2*ri 2 x
@[fun_prop] lemma wv1 : Weight v1 := by unfold v1; fun_prop
lemma s2 (f:ℕ→ℝ) : ∑ i∈range 2,f i=f 0+f 1 := by simp [sum_range_succ]
lemma s3 (f:ℕ→ℝ) : ∑ i∈range 3,f i=f 0+f 1+f 2 := by simp [sum_range_succ]
lemma onebody (H:One.Facts) {f} (hf:Trial f) : quad 58 oH (fun p=>∫ x,ph p x*f x)≤form₁ v1 f f+0.53045*∫ x,f x^2 := by
  let z c := if c<58 then ∫ x,ph c x*f x else A ((c-58)/91) (L 844 (oW ((c-58)/91+6) ((c-58)%91))) f
  have c a ha := centre H a ha hf z fun i hi=>by
    --> a : ℕ;  ha : a < 3;  i : ℕ;  hi : i < 91  ⊢ z (58 + 91 * a + i) = A a (L 844 (oW (a + 6) i)) f
    unfold z; /-> ⊢ (if 58 + 91 * a + i < 58 then ∫ (x : Space), ph (58 + 91 * a + i) x * f x else A ((58 + 91 * a + i - 58) / 91) (L 844 (oW ((58 + 91 * a + i - 58) / 91 + 6) ((58 + 91 * a + i - 58) % 91))) f) = A a (L 844 (oW (a + 6) i)) f -/ rw [if_neg (by omega),show (58+91*a+i-58)/91=a by omega,show (58+91*a+i-58)%91=i by omega]
  --> c : ∀ a < 3, 2 * I one (C 844 (oW (a + 3)) z) f - quad 331 (oQ a) z ≤ A a f f + 0.21 * I (ri a) f f
  have hz : ∀ p∈range 58,z p=∫ x,ph p x*f x := fun p h=>if_pos (mem_range.1 h)
  clear_value z
  have p : 0≤quad 331 _ z := H.2.2.2.1 z
  --> p : 0 ≤ quad 331 (fun c d => ((2 * if c < 58 then oLam c d else 0) - if c < 58 then if d < 58 then oH c d else 0 else 0) - ∑ a ∈ range 3, nZ a / 7 * oQ a c d - ∑ a ∈ range 2, 1 / 0.57 * o_ss a c d) z
  simp only [s2,s3,quad_sub,qadd,quad_mul] at p
  --> p : 0 ≤ 2 * quad 331 (fun i j => if i < 58 then oLam i j else 0) z - quad 331 (fun i j => if i < 58 then if j < 58 then oH i j else 0 else 0) z - (nZ 0 / 7 * quad 331 (oQ 0) z + nZ 1 / 7 * quad 331 (oQ 1) z + nZ 2 / 7 * quad 331 (oQ 2) z) - (1 / 0.57 * quad 331 (o_ss 0) z + 1 / 0.57 * quad 331 (o_ss 1) z)
  have e1 : quad 331 (fun c d=>if c<58 then if d<58 then oH c d else 0 else 0) z=quad 58 oH (fun p=>∫ x,ph p x*f x) := by
    simp only [quad,mul_ite,ite_mul,mul_zero,zero_mul,sum_ite_irrel,sum_const_zero,pad (show 58≤331 by omega)]
    --> ⊢ ∑ i ∈ range 58, ∑ i_1 ∈ range 58, z i * oH i i_1 * z i_1 = ∑ x ∈ range 58, ∑ x_1 ∈ range 58, (∫ (x_2 : Space), ph x x_2 * f x_2) * oH x x_1 * ∫ (x : Space), ph x_1 x * f x
    sc i hi; sc j hj; /-> i : ℕ;  hi : i ∈ range 58;  j : ℕ;  hj : j ∈ range 58  ⊢ z i * oH i j * z j = (∫ (x : Space), ph i x * f x) * oH i j * ∫ (x : Space), ph j x * f x -/ rw [hz i hi,hz j hj]
  have e2 : quad 331 (fun c d=>if c<58 then oLam c d else 0) z=I one (cm 58 ph fun p=>∑ d∈range 331,oLam p d*z d) f := by
    rw [Icm wone tph hf,qd]
    --> ⊢ ∑ i ∈ range 331, z i * ∑ j ∈ range 331, (if i < 58 then oLam i j else 0) * z j = ∑ i ∈ range 58, (∑ d ∈ range 331, oLam i d * z d) * I one (ph i) f
    simp only [mul_ite,ite_mul,mul_zero,zero_mul,sum_ite_irrel,sum_const_zero,pad (show 58≤331 by omega),I,one,one_mul]
    --> ⊢ ∑ i ∈ range 58, z i * ∑ x ∈ range 331, oLam i x * z x = ∑ x ∈ range 58, (∑ d ∈ range 331, oLam x d * z d) * ∫ (x_1 : Space), ph x x_1 * f x_1
    sc i hi; /-> i : ℕ;  hi : i ∈ range 58  ⊢ z i * ∑ x ∈ range 331, oLam i x * z x = (∑ d ∈ range 331, oLam i d * z d) * ∫ (x : Space), ph i x * f x -/ rw [hz i hi,mul_comm]
  have e3 x : cm 58 ph (fun p=>∑ d∈range 331,oLam p d*z d) x=C 844 (os 0) z x+C 844 (os 1) z x+nZ 0/7*C 844 (oW (0+3)) z x+nZ 1/7*C 844 (oW (1+3)) z x+nZ 2/7*C 844 (oW (2+3)) z x := by
    simp only [C,cm,sum_mul,mul_sum,←sum_add_distrib]; rw [sum_comm]; sc d hd
    --> d : ℕ;  hd : d ∈ range 331
    --> ⊢ ∑ x_1 ∈ range 58, oLam x_1 d * z d * ph x_1 x = z d * L 844 (os 0 d) x + z d * L 844 (os 1 d) x + nZ 0 / 7 * (z d * L 844 (oW (0 + 3) d) x) + nZ 1 / 7 * (z d * L 844 (oW (1 + 3) d) x) + nZ 2 / 7 * (z d * L 844 (oW (2 + 3) d) x)
    unfold os
    --> ⊢ … = z d * L 844 (fun j => if 0 = 0 then oW 9 d j else (if j < 156 then ∑ p ∈ range 58, oLam p d * oP p j else 0) - oW 9 d j - ∑ b ∈ range 3, nZ b / 7 * oW (b + 3) d j) x + z d * L 844 (fun j => if 1 = 0 then oW 9 d j else (if j < 156 then ∑ p ∈ range 58, oLam p d * oP p j else 0) - oW 9 d j - ∑ b ∈ range 3, nZ b / 7 * oW (b + 3) d j) x + … + … + …
    simp only [if_true,one_ne_zero,if_false,Lsub,Lpad (show 156≤844 by omega),Lsum]
    --> ⊢ … = z d * L 844 (fun j => oW 9 d j) x + z d * (∑ k ∈ range 58, oLam k d * L 156 (oP k) x - L 844 (oW 9 d) x - ∑ k ∈ range 3, nZ k / 7 * L 844 (oW (k + 3) d) x) + … + … + …
    simp only [s3,mul_right_comm _ (z d),←sum_mul,ph]; /-> ⊢ (∑ i ∈ range 58, oLam i d * L 156 (oP i) x) * z d = z d * L 844 (fun j => oW 9 d j) x + z d * (… - (nZ 0 / 7 * L 844 (oW (0 + 3) d) x + nZ 1 / 7 * L 844 (oW (1 + 3) d) x + nZ 2 / 7 * L 844 (oW (2 + 3) d) x)) + … + … + … -/ ring
  have e4 a : A a f f=(∫ x,gradSq f x)/2+0.53045*(∫ x,f x^2)+(-7.21)*I (ri a) f f := by
    rw [A,form₁_self (by fun_prop) hf]
    --> ⊢ ((∫ (x : Space), gradSq f x) / 2 + ∫ (x : Space), -7.21 / ‖x - pt (oR a)‖ * f x ^ 2) - -0.53045 * ∫ (x : Space), f x * f x = …
    simp only [I,ri,←sq,div_eq_mul_one_div (-7.21:ℝ),mul_assoc,integral_const_mul]; /-> ⊢ ((∫ (x : Space), gradSq f x) / 2 + -7.21 * ∫ (a_1 : Space), 1 / ‖a_1 - pt (oR a)‖ * f a_1 ^ 2) - -0.53045 * ∫ (x : Space), f x ^ 2 = … + -7.21 * ∫ (x : Space), 1 / ‖x - pt (oR a)‖ * f x ^ 2 -/ ring
  rw [e1,e2] at p
  --> p : 0 ≤ (2 * I one (cm 58 ph fun p => ∑ d ∈ range 331, oLam p d * z d) f - quad 58 oH fun p => ∫ (x : Space), ph p x * f x) - … - …
  rw [form₁_self wv1 hf]
  --> ⊢ … ≤ ((∫ (x : Space), gradSq f x) / 2 + ∫ (x : Space), v1 x * f x ^ 2) + 0.53045 * ∫ (x : Space), f x ^ 2
  have c0:=c 0 (by omega); have c1:=c 1 (by omega); have c2:=c 2 (by omega)
  --> c0 : 2 * I one (C 844 (oW (0 + 3)) z) f - quad 331 (oQ 0) z ≤ A 0 f f + 0.21 * I (ri 0) f f
  --> c1 : 2 * I one (C 844 (oW (1 + 3)) z) f - quad 331 (oQ 1) z ≤ A 1 f f + 0.21 * I (ri 1) f f
  --> c2 : 2 * I one (C 844 (oW (2 + 3)) z) f - quad 331 (oQ 2) z ≤ A 2 f f + 0.21 * I (ri 2) f f
  have u0:=upiece H 0 hf z; have u1:=upiece H 1 hf z
  --> u0 : 2 * I one (C 844 (os 0) z) f - 1 / 0.57 * quad 331 (o_ss 0) z ≤ 0.57 * I (G 0) f f
  --> u1 : 2 * I one (C 844 (os 1) z) f - 1 / 0.57 * quad 331 (o_ss 1) z ≤ 0.57 * I (G 1) f f
  simp only [e4,I,one,one_mul,e3,v1,add_mul,sub_mul,mul_assoc,←sq] at p c0 c1 c2 u0 u1 ⊢
  --> p : 0 ≤ ((2 * ∫ (x : Space), C 844 (os 0) z x * f x + C 844 (os 1) z x * f x + nZ 0 / 7 * (C 844 (oW (0 + 3)) z x * f x) + nZ 1 / 7 * (C 844 (oW (1 + 3)) z x * f x) + nZ 2 / 7 * (C 844 (oW (2 + 3)) z x * f x)) - …) - … - …
  --> c0 : (2 * ∫ (x : Space), C 844 (oW (0 + 3)) z x * f x) - quad 331 (oQ 0) z ≤ (((∫ (x : Space), gradSq f x) / 2 + 0.53045 * ∫ (x : Space), f x ^ 2) + -7.21 * ∫ (x : Space), ri 0 x * f x ^ 2) + 0.21 * ∫ (x : Space), ri 0 x * f x ^ 2
  --> c1 : (2 * ∫ (x : Space), C 844 (oW (1 + 3)) z x * f x) - quad 331 (oQ 1) z ≤ (((∫ (x : Space), gradSq f x) / 2 + 0.53045 * ∫ (x : Space), f x ^ 2) + -7.21 * ∫ (x : Space), ri 1 x * f x ^ 2) + 0.21 * ∫ (x : Space), ri 1 x * f x ^ 2
  --> c2 : (2 * ∫ (x : Space), C 844 (oW (2 + 3)) z x * f x) - quad 331 (oQ 2) z ≤ (((∫ (x : Space), gradSq f x) / 2 + 0.53045 * ∫ (x : Space), f x ^ 2) + -7.21 * ∫ (x : Space), ri 2 x * f x ^ 2) + 0.21 * ∫ (x : Space), ri 2 x * f x ^ 2
  --> u0 : (2 * ∫ (x : Space), C 844 (os 0) z x * f x) - 1 / 0.57 * quad 331 (o_ss 0) z ≤ 0.57 * ∫ (x : Space), G 0 x * f x ^ 2
  --> u1 : (2 * ∫ (x : Space), C 844 (os 1) z x * f x) - 1 / 0.57 * quad 331 (o_ss 1) z ≤ 0.57 * ∫ (x : Space), G 1 x * f x ^ 2
  --> ⊢ … ≤ ((∫ (x : Space), gradSq f x) / 2 + ∫ (x : Space), 0.57 * (G 0 x * f x ^ 2) + 0.57 * (G 1 x * f x ^ 2) - 4 * (ri 0 x * f x ^ 2) - ri 1 x * f x ^ 2 - 2 * (ri 2 x * f x ^ 2)) + 0.53045 * ∫ (x : Space), f x ^ 2
  simp (disch:=fun_prop) only [integral_add,integral_sub,integral_const_mul] at p ⊢
  --> p : 0 ≤ (2 * (((((∫ (a : Space), C 844 (os 0) z a * f a) + ∫ (a : Space), C 844 (os 1) z a * f a) + nZ 0 / 7 * ∫ (a : Space), C 844 (oW (0 + 3)) z a * f a) + nZ 1 / 7 * ∫ (a : Space), C 844 (oW (1 + 3)) z a * f a) + nZ 2 / 7 * ∫ (a : Space), C 844 (oW (2 + 3)) z a * f a) - …) - … - …
  --> ⊢ … ≤ (∫ (x : Space), gradSq f x) / 2 + (((((0.57 * ∫ (a : Space), G 0 a * f a ^ 2) + 0.57 * ∫ (a : Space), G 1 a * f a ^ 2) - 4 * ∫ (a : Space), ri 0 a * f a ^ 2) - ∫ (a : Space), ri 1 a * f a ^ 2) - 2 * ∫ (a : Space), ri 2 a * f a ^ 2) + 0.53045 * ∫ (x : Space), f x ^ 2
  rw [show nZ 0=4 from rfl,show nZ 1=1 from rfl,show nZ 2=2 from rfl] at p
  --> p : 0 ≤ (2 * (((… + 4 / 7 * …) + 1 / 7 * …) + 2 / 7 * …) - …) - (4 / 7 * quad 331 (oQ 0) z + 1 / 7 * quad 331 (oQ 1) z + 2 / 7 * quad 331 (oQ 2) z) - …
  linarith
end LL
end
end

-- Module Two
def Two.Facts : Prop :=
  (∀ «g» : ℕ, «g» < (17 : ℕ) → ((0 : ℝ) ≤ (Numerics.«wA» «g»))) ∧
  (∀ «p» : ℕ, «p» < (12246 : ℕ) → (∀ «k» : ℕ, «k» < (3 : ℕ) → ((Numerics.«tI» (Numerics.«tP» «p» «k») (2 : ℕ)) = (Numerics.«tP» «p» (3 : ℕ))))) ∧
  (∀ «p» : ℕ, «p» < (12246 : ℕ) → (∀ «q» : ℕ, «q» < («p» + (1 : … (the rest restates the numerics in Lean)
section
noncomputable section
namespace LL
open QM Numerics Finset
lemma fold (h:ℕ) (F:ℕ→ℕ→ℝ) {i j:ℕ} (l:j ≤ i) : (let T := fun r c=>if c≤r+h then F (r+h) c else F (h-1-r) (2*h-c); if h ≤ i then T (i-h) j else T (h-1-i) (2*h-j))=F i j := by
  dsimp only; /-> ⊢ (if h ≤ i then if j ≤ i - h + h then F (i - h + h) j else F (h - 1 - (i - h)) (2 * h - j) else if 2 * h - j ≤ h - 1 - i + h then F (h - 1 - i + h) (2 * h - j) else F (h - 1 - (h - 1 - i)) (2 * h - (2 * h - j))) = F i j -/ split_ifs <;> congr 1 <;> omega
def w (r:ℝ) := ∑ g∈range 17,wC g*Real.exp (-wA g*r^2)
lemma wg {a:ℝ} (h:0≤a) : Tempered fun x:Space=>Real.exp (-a*‖x‖^2) := Tempered.id.gaussian h
lemma tw (H:Two.Facts) : Tempered fun x:Space=>w ‖x‖ := Tempered.sum _ fun g h=>(Tempered.const _).mul (wg (H.1 g (mem_range.1 h)))
def R (k f g:Space→ℝ) := ∫ y:Config 2,k (y 0-y 1)*(f (y 0)*g (y 1))
lemma t2p {f g:Space→ℝ} (a:Trial f) (b:Trial g) : Trial fun y:Config 2=>f (y 0)*g (y 1) := by fun_prop
lemma tk2 {k:Space→ℝ} (h:Tempered k) : Tempered fun y:Config 2=>k (y 0-y 1) := by fun_prop
lemma Ri {k f g:Space→ℝ} (h:Tempered k) (a:Trial f) (b:Trial g) : Integrable fun y:Config 2=>k (y 0-y 1)*(f (y 0)*g (y 1)) := ((t2p a b).tempered_mul (tk2 h)).integrable
lemma Re {k f g:Space→ℝ} (h:Tempered k) (a:Trial f) (b:Trial g) : R k f g=∫ x,∫ y,f x*g y*k (x-y) := by
  have i : Integrable fun p:Space×Space=>f p.1*g p.2*k (p.1-p.2) := by
    rw [←(volume_preserving_finTwoArrow Space).integrable_comp_emb (MeasurableEquiv.measurableEmbedding _)]
    --> ⊢ Integrable ((fun p => f p.1 * g p.2 * k (p.1 - p.2)) ∘ ⇑MeasurableEquiv.finTwoArrow) volume
    exact (Ri h a b).congr (.of_forall fun _=>mul_comm _ _)
  refine Eq.trans ?_ (integral_prod _ i)
  --> ⊢ R k f g = ∫ (z : Space × Space), f z.1 * g z.2 * k (z.1 - z.2) ∂volume.prod volume
  refine Eq.trans ?_ ((volume_preserving_finTwoArrow Space).integral_comp' _)
  --> ⊢ R k f g = ∫ (x : Fin 2 → Space), f (MeasurableEquiv.finTwoArrow x).1 * g (MeasurableEquiv.finTwoArrow x).2 * k ((MeasurableEquiv.finTwoArrow x).1 - (MeasurableEquiv.finTwoArrow x).2)
  exact integral_congr_ae (.of_forall fun _=>mul_comm _ _)
def W := R fun x=>w ‖x‖
lemma Wc (f g) : W f g=W g f := by
  unfold W R; rw [←integral_relabel (Equiv.swap 0 1)]; congr 1; ext y; /-> y : Config 2  ⊢ (fun x => w ‖x‖) ((y ∘ ⇑(Equiv.swap 0 1)) 0 - (y ∘ ⇑(Equiv.swap 0 1)) 1) * (f ((y ∘ ⇑(Equiv.swap 0 1)) 0) * g ((y ∘ ⇑(Equiv.swap 0 1)) 1)) = (fun x => w ‖x‖) (y 0 - y 1) * (g (y 0) * f (y 1)) -/ simp [norm_sub_rev,mul_comm]
lemma Wl (H:Two.Facts) {f n u c} (hf:Trial f) (hu:∀ i,Trial (u i)) : W f (cm n u c)=∑ i∈range n,W f (u i)*c i := by
  simp only [W,R,←integral_mul_const]
  --> ⊢ ∫ (y : Config 2), w ‖y 0 - y 1‖ * (f (y 0) * cm n u c (y 1)) = ∑ i ∈ range n, ∫ (a : Config 2), w ‖a 0 - a 1‖ * (f (a 0) * u i (a 1)) * c i
  rw [←integral_finsetSum _ fun i _=>(Ri (tw H) hf (hu i)).mul_const _]; congr 1; ext y
  --> y : Config 2
  --> ⊢ w ‖y 0 - y 1‖ * (f (y 0) * cm n u c (y 1)) = ∑ i ∈ range n, w ‖y 0 - y 1‖ * (f (y 0) * u i (y 1)) * c i
  simp only [cm,mul_sum]; sc i hi; /-> i : ℕ;  hi : i ∈ range n  ⊢ w ‖y 0 - y 1‖ * (f (y 0) * (c i * u i (y 1))) = w ‖y 0 - y 1‖ * (f (y 0) * u i (y 1)) * c i -/ ring
def ro (p x) := gs (tS (tP p 3) 0) (fun k=>tI (tP p k) 0) x*gs (tS (tP p 3) 1) (fun k=>tI (tP p k) 1) x
lemma tro (p) : Trial (ro p) := by unfold ro; /-> ⊢ Trial fun x => gs (tS (tP p 3) 0) (fun k => tI (tP p ↑k) 0) x * gs (tS (tP p 3) 1) (fun k => tI (tP p ↑k) 1) x -/ fun_prop
lemma He {s r} (h:r≤ s) (g k n) : tH s r g k n=qm_gauss_derivative n (tMu s r g) (tD s r k) := by
  induction n using Nat.strong_induction_on with
  | _ n ih =>
    --> ih : ∀ m < n, tH s r g k m = qm_gauss_derivative m (tMu s r g) (tD s r k)
    rw [tH,qm_gauss_derivative,if_neg (by omega)]; split_ifs
    --> h✝ : n = 0  ⊢ 1 = 1
    · rfl
    --> h✝¹ : ¬n = 0;  h✝ : n = 1  ⊢ -2 * tMu s r g * tD s r k = -2 * tMu s r g * tD s r k
    · rfl
    --> h✝¹ : ¬n = 0;  h✝ : ¬n = 1
    --> ⊢ -2 * tMu s r g * (tD s r k * tH s r g k (n - 1) + ↑(n - 1) * tH s r g k (n - 2)) = -2 * tMu s r g * (tD s r k * qm_gauss_derivative (n - 1) (tMu s r g) (tD s r k) + ↑(n - 1) * qm_gauss_derivative (n - 2) (tMu s r g) (tD s r k))
    · rw [ih _ (by omega),ih _ (by omega)]
lemma fac (a A l b B m) (c:ℝ) (f:Fin 3→ℕ→ℝ) (F) (h:∀ t,F t=c*∏ k,f k (t k)) : hermiteSum a A l b B m F=c*∏ k,∑ t∈range (l k+m k+1),qm_product a (A k) (l k) b (B k) (m k) t*f k t := by
  simp only [hermiteSum,h,Fin.prod_univ_three]
  rw [mul_assoc,sum_mul_sum (range (l 1+m 1+1)),sum_mul]; simp only [mul_sum]
  sc i hi; sc j hj; sc k hk; simp; ring
lemma Rv (H:Two.Facts) {p q} (hp:p<12246) (h:q≤p) : tRl p q=W (ro p) (ro q) := by
  rw [show tRl p q=tR p q from fold 6123 tR h]
  --> ⊢ tR p q = W (ro p) (ro q)
  obtain ⟨l,l'⟩ := H.2.2.1 p hp q (by omega)
  --> l : tP q 3 ≤ tP p 3;  l' : ∀ k < 3, tP q k ≤ tP p k + 16
  have e : W (ro p) (ro q)=∑ g∈range 17,wC g*R (fun x=>Real.exp (-wA g*‖x‖^2)) (ro p) (ro q) := by
    simp only [W,R,w,sum_mul,mul_assoc,←integral_const_mul]
    --> ⊢ ∫ (y : Config 2), ∑ x ∈ range 17, wC x * (Real.exp (-wA x * ‖y 0 - y 1‖ ^ 2) * (ro p (y 0) * ro q (y 1))) = ∑ g ∈ range 17, ∫ (a : Config 2), wC g * (Real.exp (-wA g * ‖a 0 - a 1‖ ^ 2) * (ro p (a 0) * ro q (a 1)))
    exact integral_finsetSum _ fun g h=>(Ri (wg (H.1 g (mem_range.1 h))) (tro p) (tro q)).const_mul _
  rw [e,tR]; sc g hg
  --> g : ℕ;  hg : g ∈ range 17
  --> ⊢ tPre (tP p 3) (tP q 3) g * tFl g 2 (tP p 2 + 16) (tP q 2) * tFl g 1 (tP p 1 + 16) (tP q 1) * tFl g 0 (tP p 0 + 16) (tP q 0) = wC g * R (fun x => Real.exp (-wA g * ‖x‖ ^ 2)) (ro p) (ro q)
  have a := H.1 g (mem_range.1 hg)
  --> a : 0 ≤ wA g
  have f k (hk:k<3) : tFl g k (tP p k+16) (tP q k)=tFs g k (tP p k+16) (tP q k) := fold 900 (tFs g k) (l' k hk)
  rw [f 0 (by omega),f 1 (by omega),f 2 (by omega),Re (wg a) (tro p) (tro q)]
  --> ⊢ tPre (tP p 3) (tP q 3) g * tFs g 2 (tP p 2 + 16) (tP q 2) * tFs g 1 (tP p 1 + 16) (tP q 1) * tFs g 0 (tP p 0 + 16) (tP q 0) = wC g * ∫ (x : Space) (y : Space), ro p x * ro q y * Real.exp (-wA g * ‖x - y‖ ^ 2)
  have wt : Weight fun x:Space=>Real.exp (-wA g*‖x‖^2) := (wg a).weight
  unfold ro gs
  --> ⊢ … = wC g * ∫ (x : Space) (y : Space), gto (oA (tS (tP p 3) 0)) (pt (oC (tS (tP p 3) 0))) (fun k => tI (tP p ↑k) 0) x * gto (oA (tS (tP p 3) 1)) (pt (oC (tS (tP p 3) 1))) (fun k => tI (tP p ↑k) 1) x * (gto (oA (tS (tP q 3) 0)) (pt (oC (tS (tP q 3) 0))) (fun k => tI (tP q ↑k) 0) y * gto (oA (tS (tP q 3) 1)) (pt (oC (tS (tP q 3) 1))) (fun k => tI (tP q ↑k) 1) y) * Real.exp (-wA g * ‖x - y‖ ^ 2)
  rw [gto_interaction (app _ _) (app _ _) wt]
  let s := tP p 3; let r := tP q 3
  let c := √(Real.pi/(tp s+tp r))^3*√(Real.pi/(tp s*tp r/(tp s+tp r)+wA g))^3*Real.exp (-tMu s r g*(tD s r 0^2+tD s r 1^2+tD s r 2^2))
  have ep (k:Fin 3) := H.2.1 p hp k k.2
  --> ep : ∀ (k : Fin 3), tI (tP p ↑k) 2 = tP p 3  ⊢ (long)
  have eq (k:Fin 3) := H.2.1 q (by omega) k k.2
  --> eq : ∀ (k : Fin 3), tI (tP q ↑k) 2 = tP q 3  ⊢ (long)
  rw [fac _ _ _ _ _ _ c fun k t=>∑ u∈range (tI (tP q k) 0+tI (tP q k) 1+1),tEn (tP q k) k u*tH s r g k (t+u)]
  --> ⊢ … = wC g * (c * ∏ k, ∑ t ∈ range (tI (tP p ↑k) 0 + tI (tP p ↑k) 1 + 1), qm_product (oA (tS (tP p 3) 0)) ((pt (oC (tS (tP p 3) 0))).ofLp k) (tI (tP p ↑k) 0) (oA (tS (tP p 3) 1)) ((pt (oC (tS (tP p 3) 1))).ofLp k) (tI (tP p ↑k) 1) t * ∑ u ∈ range (tI (tP q ↑k) 0 + tI (tP q ↑k) 1 + 1), tEn (tP q ↑k) (↑k) u * tH s r g (↑k) (t + u))
  · trans wC g*(c*∏ k:Fin 3,tF g k (tP p k) (tP q k))
    --> ⊢ … = wC g * (c * ∏ k, tF g (↑k) (tP p ↑k) (tP q ↑k))
    · simp only [tFs,Nat.add_sub_cancel,Fin.prod_univ_three,tPre,c,s,r,Fin.val_zero,Fin.val_one,Fin.val_two]; ac_rfl
    --> ⊢ wC g * (c * ∏ k, tF g (↑k) (tP p ↑k) (tP q ↑k)) = …
    · simp only [tF,tE,X0,ep,eq]; rfl
  intro t
  --> t : Fin 3 → ℕ  ⊢ (long)
  rw [fac _ _ _ _ _ _ c fun k u=>(-1)^u*tH s r g k (t k+u)]
  --> ⊢ c * ∏ k, ∑ t_1 ∈ range (tI (tP q ↑k) 0 + tI (tP q ↑k) 1 + 1), qm_product (oA (tS (tP q 3) 0)) ((pt (oC (tS (tP q 3) 0))).ofLp k) (tI (tP q ↑k) 0) (oA (tS (tP q 3) 1)) ((pt (oC (tS (tP q 3) 1))).ofLp k) (tI (tP q ↑k) 1) t_1 * ((-1) ^ t_1 * tH s r g (↑k) (t k + t_1)) = c * ∏ k, ∑ u ∈ range (tI (tP q ↑k) 0 + tI (tP q ↑k) 1 + 1), tEn (tP q ↑k) (↑k) u * tH s r g (↑k) (t k + u)
  · simp only [tEn,tE,X0,eq,mul_assoc]; rfl
  intro u
  --> u : Fin 3 → ℕ  ⊢ (long)
  rw [hermiteGauss_interaction (app _ _) (app _ _) wt,hermiteGauss_gaussian (div_pos (mul_pos (app _ _) (app _ _)) (add_pos (app _ _) (app _ _))) a]
  change _*√(Real.pi/(tp s+tp r))^3*(√(Real.pi/(tp s*tp r/(tp s+tp r)+wA g))^3*hermiteGauss (tMu s r g) (t+u) (pt (tD s r)))=_
  --> ⊢ (-1) ^ (u 0 + u 1 + u 2) * √(Real.pi / (tp s + tp r)) ^ 3 * (√(Real.pi / (tp s * tp r / (tp s + tp r) + wA g)) ^ 3 * hermiteGauss (tMu s r g) (t + u) (pt (tD s r))) = c * ∏ k, (-1) ^ u k * tH s r g (↑k) (t k + u k)
  simp only [He (show r≤ s from l),c,hermiteGauss,EuclideanSpace.norm_sq_eq,Real.norm_eq_abs,sq_abs,Fin.prod_univ_three,Fin.sum_univ_three,pt,Pi.add_apply,pow_add,Fin.val_zero,Fin.val_one,Fin.val_two]
  ac_rfl
lemma Gv (H:Two.Facts) {p q r s} (hp:p<58) (hq:q<58) (hr:r<58) (hs:s<58) : Numerics.tG p q r s=W (fun x=>ph p x*ph q x) (fun x=>ph r x*ph s x) := by
  have sp {p} (hp:p<58) (f:ℕ→ℝ) : ∑ j∈range (tLen p),f (tLo p+j)*oP p (tLo p+j)=∑ j∈range 156,f j*oP p j := by
    obtain ⟨a,b⟩ := H.2.2.2.2.1 p hp
    --> a : tLo p + tLen p ≤ 156;  b : ∀ i < 156, tLo p ≤ i ∧ i < tLo p + tLen p ∨ oP p i = 0
    rw [←sum_subset (s₁:=Ico (tLo p) (tLo p+tLen p)) (s₂:=range 156) (fun i=>by simp;omega) fun i h n=>by rw [(b i (mem_range.1 h)).resolve_left (by rwa [mem_Ico] at n),mul_zero],sum_Ico_eq_sum_range,Nat.add_sub_cancel_left]
  have tr {f} (hf:Trial f) (F:ℕ→ℝ) (h:∀ P<12246,F P=W f (ro P)) {r s} (hr:r<58) (hs:s<58) : ∑ i∈range (tLen r),(∑ j∈range (tLen s),F (tK (tLo r+i) (tLo s+j))*oP s (tLo s+j))*oP r (tLo r+i)=W (fun x=>ph r x*ph s x) f := by
    have e : (fun x=>ph r x*ph s x)=cm 156 (fun i=>cm 156 (fun j x=>b i x*b j x) (oP s)) (oP r) := by
      ext x; simp only [ph,L,cm]; rw [sum_mul]; simp only [mul_sum]; sc i hi; sc j hj; /-> x : Space;  i : ℕ;  hi : i ∈ range 156;  j : ℕ;  hj : j ∈ range 156  ⊢ oP r i * b i x * (oP s j * b j x) = oP r i * (oP s j * (b i x * b j x)) -/ ring
    rw [sp hr fun i=>∑ j∈range (tLen s),F (tK i (tLo s+j))*oP s (tLo s+j),Wc,e,Wl H hf fun _=>tcm fun _=>by fun_prop]
    --> ⊢ ∑ j ∈ range 156, (∑ j_1 ∈ range (tLen s), F (tK j (tLo s + j_1)) * oP s (tLo s + j_1)) * oP r j = ∑ i ∈ range 156, W f (cm 156 (fun j x => b i x * b j x) (oP s)) * oP r i
    sc i hi; rw [sp hs fun j=>F (tK i j),Wl H hf fun _=>by fun_prop]
    --> i : ℕ;  hi : i ∈ range 156
    --> ⊢ (∑ j ∈ range 156, F (tK i j) * oP s j) * oP r i = (∑ i_1 ∈ range 156, (W f fun x => b i x * b i_1 x) * oP s i_1) * oP r i
    refine congrArg (·*oP r i) ?_; sc j hj
    --> j : ℕ;  hj : j ∈ range 156  ⊢ F (tK i j) * oP s j = (W f fun x => b i x * b j x) * oP s j
    obtain ⟨a,c,d,k⟩ := H.2.2.2.1 i (mem_range.1 hi) j (mem_range.1 hj)
    --> a : tK i j < 12246;  c : tS (tP (tK i j) 3) 0 = oS (tA i j);  d : tS (tP (tK i j) 3) 1 = oS (tB i j)
    --> k : ∀ k < 3, tI (tP (tK i j) k) 0 = oL (tA i j) k ∧ tI (tP (tK i j) k) 1 = oL (tB i j) k
    have : ro (tK i j)=fun x=>b i x*b j x := by
      ext x; simp only [ro,c,d,fun l:Fin 3=>(k l l.2).1,fun l:Fin 3=>(k l l.2).2,b]
      --> x : Space
      --> ⊢ gs (oS (tA i j)) (fun k => oL (tA i j) ↑k) x * gs (oS (tB i j)) (fun k => oL (tB i j) ↑k) x = gs (oS i) (fun k => oL i ↑k) x * gs (oS j) (fun k => oL j ↑k) x
      unfold tA tB; /-> ⊢ gs (oS (if oS i < oS j ∨ oS i = oS j ∧ i < j then j else i)) (fun k => oL (if oS i < oS j ∨ oS i = oS j ∧ i < j then j else i) ↑k) x * gs (oS (if oS i < oS j ∨ oS i = oS j ∧ i < j then i else j)) (fun k => oL (if oS i < oS j ∨ oS i = oS j ∧ i < j then i else j) ↑k) x = … -/ split_ifs <;> ring
    rw [h _ a,this]
  have a P (hP:P<12246) Q (hQ:Q<12246) : tRs P Q=W (ro P) (ro Q) := by
    unfold tRs; split_ifs with h
    --> h : Q ≤ P  ⊢ tRl P Q = W (ro P) (ro Q)
    · exact Rv H hP h
    --> h : ¬Q ≤ P  ⊢ tRl Q P = W (ro P) (ro Q)
    · rw [Wc,Rv H hQ (by omega)]
  have k {r s} (hr:r<58) (hs:s<58) (h:s≤r) : t4l p q r s=W (fun x=>ph p x*ph q x) (fun x=>ph r x*ph s x) := by
    have e4 : t4l p q r s=t4 p q r s := fold 29 (t4 p q) h
    have e3 i : t3l q i r s=t3 q i r s := fold 29 (t3 q i) h
    have e2 i : t2l i r s=t2 i r s := fold 29 (t2 i) h
    simp only [e4,t4,e3,t3,e2]
    --> ⊢ ∑ x ∈ range (tLen p), (∑ x_1 ∈ range (tLen q), t2 (tK (tLo p + x) (tLo q + x_1)) r s * oP q (tLo q + x_1)) * oP p (tLo p + x) = …
    exact tr (by fun_prop) (t2 · r s) (fun P hP=>tr (tro P) (tRs P) (a P hP) hr hs) hp hq
  unfold Numerics.tG; split_ifs with h
  --> h : s ≤ r  ⊢ t4l p q r s = W (fun x => ph p x * ph q x) fun x => ph r x * ph s x
  · exact k hr hs h
  --> h : ¬s ≤ r  ⊢ t4l p q s r = W (fun x => ph p x * ph q x) fun x => ph r x * ph s x
  · rw [k hs hr (by omega)]; /-> ⊢ (W (fun x => ph p x * ph q x) fun x => ph s x * ph r x) = … -/ simp only [mul_comm]
lemma wlo (H:Two.Facts) {r s d:ℝ} (a:s≤r^2) (b:r^2-s≤d) : wLo s d≤w r := by
  obtain ⟨x,hx,e⟩ : ∃ x,0≤x ∧ r^2=s+x := ⟨r^2-s,by linarith,by ring⟩
  have l : x≤d := by linarith
  unfold wLo; extract_lets E
  --> E : ℕ → ℝ
  --> ⊢ ∑ g ∈ range 17, E g - |∑ g ∈ range 17, E g * wA g| * d - (∑ g ∈ range 17, |E g| * wA g ^ 2) * d ^ 2 ≤ w r
  trans (∑ g∈range 17,E g)-(∑ g∈range 17,E g*wA g)*x-(∑ g∈range 17,|E g| *wA g^2)*x^2
  --> ⊢ … ≤ ∑ g ∈ range 17, E g - (∑ g ∈ range 17, E g * wA g) * x - (∑ g ∈ range 17, |E g| * wA g ^ 2) * x ^ 2
  · gcongr; /-> ⊢ ∑ g ∈ range 17, E g * wA g ≤ |∑ g ∈ range 17, E g * wA g| -/ exact le_abs_self _
  --> ⊢ ∑ g ∈ range 17, E g - (∑ g ∈ range 17, E g * wA g) * x - (∑ g ∈ range 17, |E g| * wA g ^ 2) * x ^ 2 ≤ w r
  simp only [sum_mul,←sum_sub_distrib,w]; refine sum_le_sum fun g hg=>?_
  --> g : ℕ;  hg : g ∈ range 17
  --> ⊢ E g - E g * wA g * x - |E g| * wA g ^ 2 * x ^ 2 ≤ wC g * Real.exp (-wA g * r ^ 2)
  have y := mul_nonneg (H.1 g (mem_range.1 hg)) hx
  --> y : 0 ≤ wA g * x
  rw [e,mul_add,Real.exp_add,←mul_assoc (wC g)]
  --> ⊢ E g - E g * wA g * x - |E g| * wA g ^ 2 * x ^ 2 ≤ wC g * Real.exp (-wA g * s) * Real.exp (-wA g * x)
  change _≤E g*_
  --> ⊢ E g - E g * wA g * x - |E g| * wA g ^ 2 * x ^ 2 ≤ E g * Real.exp (-wA g * x)
  have p := Real.add_one_le_exp (-wA g*x)
  --> p : -wA g * x + 1 ≤ Real.exp (-wA g * x)
  have q : Real.exp (-wA g*x)≤1-wA g*x+(wA g*x)^2 := by
    rw [neg_mul]; generalize wA g*x=z at y
    --> z : ℝ;  y : 0 ≤ z  ⊢ Real.exp (-z) ≤ 1 - z + z ^ 2
    rw [Real.exp_neg,inv_le_iff_one_le_mul₀ (Real.exp_pos _)]
    --> ⊢ 1 ≤ (1 - z + z ^ 2) * Real.exp z
    nlinarith [mul_le_mul_of_nonneg_left (Real.add_one_le_exp z) (show 0≤1-z+z^2 by nlinarith),pow_nonneg y 3]
  clear_value E
  rcases abs_cases (E g) with ⟨h,k⟩|⟨h,k⟩ <;> rw [h]
  --> h : |E g| = E g;  k : 0 ≤ E g
  --> ⊢ E g - E g * wA g * x - E g * wA g ^ 2 * x ^ 2 ≤ E g * Real.exp (-wA g * x)
  · nlinarith [mul_nonneg k (sq_nonneg (wA g*x))]
  --> h : |E g| = -E g;  k : E g < 0
  --> ⊢ E g - E g * wA g * x - -E g * wA g ^ 2 * x ^ 2 ≤ E g * Real.exp (-wA g * x)
  · nlinarith
lemma wpt (H:Two.Facts) {r:ℝ} (h:0<r) : 0<1/r+wV r ∧ 1≤w r*(1/r+wV r) := by
  have p k : 0≤wR k := mul_nonneg (by norm_num) (sub_nonneg.2 (Real.one_le_exp (by positivity)))
  have sq k (l:wR k≤r) := pow_le_pow_left₀ (p k) l 2
  --> sq : ∀ (k : ℕ), wR k ≤ r → wR k ^ 2 ≤ r ^ 2
  have v k (l:wR k≤r) : wV (wR k)≤wV r := by
    have := Real.exp_le_exp.2 (show -0.009*r^2≤ -0.009*wR k^2 by linarith [sq k l])
    --> this : Real.exp (-9e-3 * r ^ 2) ≤ Real.exp (-9e-3 * wR k ^ 2)
    unfold wV; /-> ⊢ 1e-3 - 0.19 * Real.exp (-9e-3 * wR k ^ 2) ≤ 1e-3 - 0.19 * Real.exp (-9e-3 * r ^ 2) -/ linarith
  have fin {a b A B:ℝ} (h:0<b ∧ 1≤a*b) (x:a≤A) (y:b≤B) : 0<B ∧ 1≤A*B := by
    obtain ⟨u,v⟩ := h
    --> h : 0 < r;  u : 0 < b;  v : 1 ≤ a * b
    have : 0<a := by nlinarith
    exact ⟨by linarith,by nlinarith⟩
  have k : ∀ n≤1100000,r<wR n→0<1/r+wV r ∧ 1≤w r*(1/r+wV r) := by
    intro n; induction n with
    --> ⊢ 0 ≤ 1100000 → r < wR 0 → 0 < 1 / r + wV r ∧ 1 ≤ w r * (1 / r + wV r)
    | zero => intro _ a; simp [wR] at a; /-> a✝ : 0 ≤ 1100000;  a : r < 0 -/ linarith
    | succ n ih =>
      --> n : ℕ;  ih : n ≤ 1100000 → r < wR n → 0 < 1 / r + wV r ∧ 1 ≤ w r * (1 / r + wV r)
      --> ⊢ n + 1 ≤ 1100000 → r < wR (n + 1) → 0 < 1 / r + wV r ∧ 1 ≤ w r * (1 / r + wV r)
      refine fun a b=>(lt_or_ge r (wR n)).elim (ih (by omega)) fun c=>?_
      --> a : n + 1 ≤ 1100000;  b : r < wR (n + 1);  c : wR n ≤ r
      exact fin (H.2.2.2.2.2.1 n (by omega)) (wlo H (sq n c) (by nlinarith)) (add_le_add (one_div_le_one_div_of_le h b.le) (v n c))
  refine (lt_or_ge r (wR 1100000)).elim (k _ le_rfl) fun c=>fin H.2.2.2.2.2.2.1 (sum_le_sum fun g hg=>?_) (by linarith [v _ c,one_div_pos.2 h])
  --> c : wR 1100000 ≤ r;  g : ℕ;  hg : g ∈ range 17
  --> ⊢ (if wA g = 0 then wC g else -|wC g| * Real.exp (-wA g * wR 1100000 ^ 2)) ≤ wC g * Real.exp (-wA g * r ^ 2)
  split_ifs with z
  --> z : wA g = 0  ⊢ wC g ≤ wC g * Real.exp (-wA g * r ^ 2)
  · simp [z]
  --> z : ¬wA g = 0  ⊢ -|wC g| * Real.exp (-wA g * wR 1100000 ^ 2) ≤ wC g * Real.exp (-wA g * r ^ 2)
  have := Real.exp_le_exp.2 (mul_le_mul_of_nonpos_left (sq _ c) (neg_nonpos.2 (H.1 g (mem_range.1 hg))))
  --> this : Real.exp (-wA g * r ^ 2) ≤ Real.exp (-wA g * wR 1100000 ^ 2)
  nlinarith [abs_nonneg (wC g),neg_abs_le (wC g),Real.exp_pos (-wA g*r^2)]
end LL
end
end

-- Module Sdp
def Sdp.Facts : Prop :=
  (((0 : ℝ) ≤ (Numerics.«sNu»)) ∧ ((0 : ℝ) ≤ (Numerics.«sTau»))) ∧
  (Numerics.psd (58 : ℕ) fun «p» «q» : ℕ => (Numerics.«sC» «p» «q»)) ∧
  (Numerics.psd (58 : ℕ) fun «p» «q» : ℕ => ((Numerics.«oH» «p» «q») - (Numerics.«sA» «p» «q»))) ∧
  True
section
noncomputable section
namespace LL
open QM Numerics Finset
section
variable {n:ℕ}
def S2 (n) (f:ℕ→ℕ→ℝ) := ∑ p∈range n,∑ q∈range n,f p q
def S4 (n) (f:ℕ→ℕ→ℕ→ℕ→ℝ) := ∑ p∈range n,∑ q∈range n,∑ r∈range n,∑ s∈range n,f p q r s
def P4 (n) (f:ℕ→ℕ→ℕ→ℕ→ℝ) := psd (n*n) fun i j=>f (i/n) (i%n) (j/n) (j%n)
lemma flat (n f) : ∑ i∈range (n*n),∑ j∈range (n*n),f (i/n) (i%n) (j/n) (j%n)=S4 n f := by
  simp only [sum_range_div_mod n n (f _ _)]
  exact sum_range_div_mod n n fun p q=>∑ r∈range n,∑ s∈range n,f p q r s
lemma gr {K} (h:P4 n K) (u:ℕ→ℕ→Fock) : 0≤S4 n fun p q r s=>K p q r s*inner ℝ (u p q) (u r s) := by
  rw [←flat]; exact Fock.sum_inner_nonneg h fun i=>u (i/n) (i%n)
lemma a4 (f g:ℕ→ℕ→ℕ→ℕ→ℝ) : S4 n (fun p q r s=>f p q r s+g p q r s)=S4 n f+S4 n g := by simp [S4,sum_add_distrib]
lemma grl {K} (h:P4 n K) (l:List (ℕ→ℕ→Fock)) (X:ℕ→ℕ→ℕ→ℕ→ℝ) (e:∀ p q r s,X p q r s=(l.map fun u=>inner ℝ (u p q) (u r s)).sum) : 0≤S4 n fun p q r s=>K p q r s*X p q r s := by
  simp only [e]; clear e
  --> ⊢ 0 ≤ S4 n fun p q r s => K p q r s * (List.map (fun u => inner ℝ (u p q) (u r s)) l).sum
  induction l with
  --> ⊢ 0 ≤ S4 n fun p q r s => K p q r s * (List.map (fun u => inner ℝ (u p q) (u r s)) []).sum
  | nil => simp [S4]
  --> u : ℕ → ℕ → Fock
  --> ih : 0 ≤ S4 n fun p q r s => K p q r s * (List.map (fun u => inner ℝ (u p q) (u r s)) l).sum
  --> ⊢ 0 ≤ S4 n fun p q r s => K p q r s * (List.map (fun u => inner ℝ (u p q) (u r s)) (u :: l)).sum
  | cons u l ih => simp only [List.map,List.sum_cons,mul_add,a4]; /-> ⊢ 0 ≤ (S4 n fun p q r s => K p q r s * inner ℝ (u p q) (u r s)) + S4 n fun p q r s => K p q r s * (List.map (fun u => inner ℝ (u p q) (u r s)) l).sum -/ exact add_nonneg (gr h u) ih
variable (m:SpinOrbitals (·%2) (spinCount 6 3))
def ga (p q) := ∑ a∈range 2,m.γ (2*p+a) (2*q+a)
def Ga (p q r s) := ∑ a∈range 2,∑ b∈range 2,m.Γ (2*p+a) (2*q+b) (2*r+a) (2*s+b)
lemma de (p q) : SpinOrbitals.δ (2*p) (2*q)=dl p q ∧ SpinOrbitals.δ (2*p+1) (2*q+1)=dl p q ∧ SpinOrbitals.δ (2*p) (2*q+1)=0 ∧ SpinOrbitals.δ (2*p+1) (2*q)=0 := by
  simp [SpinOrbitals.δ,dl]; omega
def ex (a b p q:ℕ) := m.c (2*q+b) (m.a (2*p+a) m.Ψ)
lemma Gsw (p s q r) : Ga m p s q r= -∑ a∈range 2,∑ b∈range 2,m.Γ (2*p+a) (2*s+b) (2*r+b) (2*q+a) := by
  simp only [Ga,←sum_neg_distrib]; sc a ha; sc b hb; /-> a : ℕ;  ha : a ∈ range 2;  b : ℕ;  hb : b ∈ range 2  ⊢ m.Γ (2 * p + a) (2 * s + b) (2 * q + a) (2 * r + b) = -m.Γ (2 * p + a) (2 * s + b) (2 * r + b) (2 * q + a) -/ rw [m.Γ_swap_right]
lemma cS {K} (h:P4 n K) : 0≤S4 n fun p q r s=>K p q r s*(dl q s*ga m p r+Ga m p s q r) := by
  refine grl h [fun p q=>ex m 0 0 p q+ex m 1 1 p q] _ fun p q r s=>?_
  --> p q r s : ℕ
  --> ⊢ dl q s * ga m p r + Ga m p s q r = (List.map (fun u => inner ℝ (u p q) (u r s)) [fun p q => ex m 0 0 p q + ex m 1 1 p q]).sum
  simp only [Gsw,ga,s2,ex,List.map,List.sum_cons,List.sum_nil,inner_add_left,inner_add_right,m.G,add_zero,de]; ring
lemma cT {K} (h:P4 n K) : 0≤S4 n fun p q r s=>K p q r s*(3*(dl q s*ga m p r)-2*Ga m p s r q-Ga m p s q r) := by
  refine grl h [fun p q=>ex m 0 0 p q-ex m 1 1 p q,ex m 0 1,ex m 0 1,ex m 1 0,ex m 1 0] _ fun p q r s=>?_
  --> p q r s : ℕ
  --> ⊢ … - Ga m p s q r = (List.map (fun u => inner ℝ (u p q) (u r s)) [fun p q => ex m 0 0 p q - ex m 1 1 p q, ex m 0 1, ex m 0 1, ex m 1 0, ex m 1 0]).sum
  rw [Gsw m p s q r]
  --> ⊢ … - -∑ a ∈ range 2, ∑ b ∈ range 2, m.Γ (2 * p + a) (2 * s + b) (2 * r + b) (2 * q + a) = …
  simp only [Ga,ga,s2,ex,List.map,List.sum_cons,List.sum_nil,inner_sub_left,inner_sub_right,m.G,add_zero,de]; ring
def cc (a b p q:ℕ) := m.c (2*p+a) (m.c (2*q+b) m.Ψ)
lemma cQ {K} (h:P4 n K) : 0≤S4 n fun p q r s=>K p q r s*(4*(dl p r*dl q s)-2*(dl p s*dl q r)-2*(dl p r*ga m q s)-2*(dl q s*ga m p r)+dl p s*ga m q r+dl q r*ga m p s+Ga m p q r s) := by
  refine grl h [cc m 0 0,cc m 0 1,cc m 1 0,cc m 1 1] _ fun p q r s=>?_
  --> p q r s : ℕ
  --> ⊢ … + Ga m p q r s = (List.map (fun u => inner ℝ (u p q) (u r s)) [cc m 0 0, cc m 0 1, cc m 1 0, cc m 1 1]).sum
  have a p q : ga m p q=ga m q p := by unfold ga; sc a ha; /-> a : ℕ;  ha : a ∈ range 2  ⊢ m.γ (2 * p + a) (2 * q + a) = m.γ (2 * q + a) (2 * p + a) -/ rw [m.γ_comm]
  have b : Ga m p q r s=Ga m r s p q := by unfold Ga; sc a ha; sc b hb; /-> a : ℕ;  ha : a ∈ range 2;  b : ℕ;  hb : b ∈ range 2  ⊢ m.Γ (2 * p + a) (2 * q + b) (2 * r + a) (2 * s + b) = m.Γ (2 * r + a) (2 * s + b) (2 * p + a) (2 * q + b) -/ rw [m.Γ_comm]
  rw [b,a q s,a p r,a q r,a p s]
  --> ⊢ … - 2 * (dl p r * ga m s q) - 2 * (dl q s * ga m r p) + dl p s * ga m r q + dl q r * ga m s p + Ga m r s p q = …
  simp only [Ga,ga,s2,cc,List.map,List.sum_cons,List.sum_nil,m.Q,add_zero,de]; ring
lemma dbl (n) (f:ℕ→ℝ) : ∑ i∈range (2*n),f i=∑ p∈range n,(f (2*p)+f (2*p+1)) := …  -- left out, as it's much like another proof
lemma cTr (n) : ∑ p∈range n,ga m p p≤6 := by
  have k a (h:a<2) := m.trace_le (s:=a) (I:=(range n).image (2*·+a)) (by simp;/-> a : ℕ;  h : a < 2  ⊢ ∀ a_1 < n, a ≤ 1 -/ omega)
  --> k : ∀ a < 2, ∑ r ∈ image (fun x => 2 * x + a) (range n), m.γ r r ≤ ↑(spinCount 6 3 a)
  have a := k 0 (by omega); have b := k 1 (by omega)
  --> a : ∑ r ∈ image (fun x => 2 * x + 0) (range n), m.γ r r ≤ ↑(spinCount 6 3 0)
  --> b : ∑ r ∈ image (fun x => 2 * x + 1) (range n), m.γ r r ≤ ↑(spinCount 6 3 1)
  rw [sum_image (fun _ _ _ _ h=>by simpa using h)] at a b
  --> a : ∑ x ∈ range n, m.γ (2 * x + 0) (2 * x + 0) ≤ ↑(spinCount 6 3 0)
  --> b : ∑ x ∈ range n, m.γ (2 * x + 1) (2 * x + 1) ≤ ↑(spinCount 6 3 1)
  simp [spinCount] at a b
  --> a : ∑ x ∈ range n, m.γ (2 * x) (2 * x) ≤ 3;  b : ∑ x ∈ range n, m.γ (2 * x + 1) (2 * x + 1) ≤ 3
  simp only [ga,s2,sum_add_distrib,add_zero]; /-> ⊢ ∑ x ∈ range n, m.γ (2 * x) (2 * x) + ∑ x ∈ range n, m.γ (2 * x + 1) (2 * x + 1) ≤ 6 -/ linarith
lemma cC {K} (h:psd n K) : 0≤S2 n fun p r=>K p r*(5*ga m p r-∑ q∈range n,Ga m p q r q) := by
  have k a (ha:a∈range 2) b (hb:b∈range 2) : 0≤S2 n fun p r=>K p r*((spinCount 6 3 b-SpinOrbitals.δ a b)*m.γ (2*p+a) (2*r+a)-∑ q∈range n,m.Γ (2*p+a) (2*q+b) (2*r+a) (2*q+b)) := by
    rw [mem_range] at ha hb
    --> ha : a < 2;  hb : b < 2
    refine psd_trace h ?_ fun i _ j _=>by rw [m.γ_comm]; congr 1; sc q hq; /-> i : ℕ;  x✝¹ : i < n;  j : ℕ;  x✝ : j < n;  q : ℕ;  hq : q ∈ range n  ⊢ m.Γ (2 * i + a) (2 * q + b) (2 * j + a) (2 * q + b) = m.Γ (2 * j + a) (2 * q + b) (2 * i + a) (2 * q + b) -/ rw [m.Γ_comm]
    --> ⊢ psd n fun p q => … * m.γ (2 * p + a) (2 * q + a) - ∑ q_1 ∈ range n, m.Γ (2 * p + a) (2 * q_1 + b) (2 * q + a) (2 * q_1 + b)
    convert m.psd_contraction (s:=b) (I:=(range n).image (2*·+b)) (by simp;omega) n (2*·+a) using 2 with i
    --> i : ℕ
    --> ⊢ (fun q => … * m.γ (2 * i + a) (2 * q + a) - ∑ q_1 ∈ range n, m.Γ (2 * i + a) (2 * q_1 + b) (2 * q + a) (2 * q_1 + b)) = fun j => (↑(spinCount 6 3 b) - SpinOrbitals.δ ((2 * j + a) % 2) b) * m.γ (2 * i + a) (2 * j + a) - ∑ r ∈ image (fun x => 2 * x + b) (range n), m.Γ (2 * i + a) r (2 * j + a) r
    ext j
    --> j : ℕ
    --> ⊢ … * m.γ (2 * i + a) (2 * j + a) - ∑ q ∈ range n, m.Γ (2 * i + a) (2 * q + b) (2 * j + a) (2 * q + b) = …
    rw [sum_image (fun _ _ _ _ h=>by simpa using h),show (2*j+a)%2=a by omega]
  refine (sum_nonneg fun a ha=>sum_nonneg (k a ha)).trans_eq ?_
  --> ⊢ (∑ i ∈ range 2, ∑ i_1 ∈ range 2, S2 n fun p r => K p r * ((↑(spinCount 6 3 i_1) - SpinOrbitals.δ i i_1) * m.γ (2 * p + i) (2 * r + i) - ∑ q ∈ range n, m.Γ (2 * p + i) (2 * q + i_1) (2 * r + i) (2 * q + i_1))) = …
  simp only [s2]; simp only [S2,←sum_add_distrib]; sc p hp; sc r hr
  --> p : ℕ;  hp : p ∈ range n;  r : ℕ;  hr : r ∈ range n  ⊢ (long)
  simp only [Ga,ga,s2,sum_add_distrib]; simp [spinCount,SpinOrbitals.δ]; ring
def NN (n) (u:Fock) := ∑ p∈range n,m.c p (m.a p u)
lemma integ (n) : ∀ (k:ℤ) (u:Fock),0≤ inner ℝ (NN m n u-(k:ℝ)•u) (NN m n u-(k+1:ℝ)•u) := by
  induction n with
  | zero =>
    --> ⊢ ∀ (k : ℤ) (u : Fock), 0 ≤ inner ℝ (NN m 0 u - ↑k • u) (NN m 0 u - (↑k + 1) • u)
    intro k u
    --> k : ℤ;  u : Fock
    have : (0:ℝ)≤k*(k+1) := by exact_mod_cast (by rcases le_or_gt 0 k with h|h <;> nlinarith : 0≤k*(k+1))
    simp only [NN,sum_range_zero,zero_sub,inner_neg_neg,real_inner_smul_left,real_inner_smul_right]
    --> ⊢ 0 ≤ (↑k + 1) * (↑k * inner ℝ u u)
    nlinarith [mul_nonneg this (real_inner_self_nonneg (x:=u))]
  | succ n ih =>
    --> ih : ∀ (k : ℤ) (u : Fock), 0 ≤ inner ℝ (NN m n u - ↑k • u) (NN m n u - (↑k + 1) • u)
    --> ⊢ ∀ (k : ℤ) (u : Fock), 0 ≤ inner ℝ (NN m (n + 1) u - ↑k • u) (NN m (n + 1) u - (↑k + 1) • u)
    intro k u
    --> k : ℤ;  u : Fock
    have sp (x y:Fock) : inner ℝ x y=inner ℝ (m.a n y) (m.a n x)+inner ℝ (m.c n y) (m.c n x) := by
      rw [m.inner_c]; /-> ⊢ inner ℝ x y = inner ℝ ((m.a n) y) ((m.a n) x) + (SpinOrbitals.δ n n * inner ℝ y x - inner ℝ ((m.a n) y) ((m.a n) x)) -/ simp [SpinOrbitals.δ,real_inner_comm]
    have z {x:Fock} (h:x= -x) : x=0 := by linear_combination (norm:=module) (1/2:ℝ)•h
    have a : m.a n (NN m (n+1) u)=NN m n (m.a n u)+m.a n u := by
      rw [NN,sum_range_succ,map_add,map_sum,NN]; refine congrArg₂ _ ?_ ?_
      --> ⊢ ∑ x ∈ range n, (m.a n) ((m.c x) ((m.a x) u)) = ∑ p ∈ range n, (m.c p) ((m.a p) ((m.a n) u))
      · sc p hp; rw [m.ac,m.aa n p]; /-> p : ℕ;  hp : p ∈ range n  ⊢ SpinOrbitals.δ n p • (m.a p) u - (m.c p) (-(m.a p) ((m.a n) u)) = (m.c p) ((m.a p) ((m.a n) u)) -/ simp [SpinOrbitals.δ,(mem_range.1 hp).ne']
      --> ⊢ (m.a n) ((m.c n) ((m.a n) u)) = (m.a n) u
      · simp [m.ac,z (m.aa n n u),SpinOrbitals.δ]
    have c : m.c n (NN m (n+1) u)=NN m n (m.c n u) := by
      rw [NN,sum_range_succ,map_add,map_sum,NN,z (m.cc n n _),add_zero]
      --> ⊢ ∑ x ∈ range n, (m.c n) ((m.c x) ((m.a x) u)) = ∑ p ∈ range n, (m.c p) ((m.a p) ((m.c n) u))
      sc p hp; rw [m.ac,m.cc n p]; /-> p : ℕ;  hp : p ∈ range n  ⊢ -(m.c p) ((m.c n) ((m.a p) u)) = (m.c p) (SpinOrbitals.δ p n • u - (m.c n) ((m.a p) u)) -/ simp [SpinOrbitals.δ,(mem_range.1 hp).ne]
    rw [real_inner_comm,sp]; simp only [map_sub,map_smul,a,c]
    --> ⊢ 0 ≤ inner ℝ (NN m n ((m.a n) u) + (m.a n) u - ↑k • (m.a n) u) (NN m n ((m.a n) u) + (m.a n) u - (↑k + 1) • (m.a n) u) + inner ℝ (NN m n ((m.c n) u) - ↑k • (m.c n) u) (NN m n ((m.c n) u) - (↑k + 1) • (m.c n) u)
    refine add_nonneg ((ih (k-1) (m.a n u)).trans_eq (congrArg₂ _ ?_ ?_)) (ih _ _) <;> push_cast <;> module
lemma cN (n) : 0≤30-10*(∑ p∈range n,ga m p p)+S2 n fun p q=>Ga m p q p q := by
  have k := integ m (2*n) 5 m.Ψ
  --> k : 0 ≤ inner ℝ (NN m (2 * n) m.Ψ - ↑5 • m.Ψ) (NN m (2 * n) m.Ψ - (↑5 + 1) • m.Ψ)
  have a n : inner ℝ (NN m n m.Ψ) m.Ψ=∑ p∈range n,m.γ p p := by simp only [NN,sum_inner,m.adjoint]; /-> ⊢ ∑ x ∈ range n, inner ℝ ((m.a x) m.Ψ) ((m.a x) m.Ψ) = ∑ p ∈ range n, m.γ p p -/ rfl
  have b n : inner ℝ (NN m n m.Ψ) (NN m n m.Ψ)=∑ p∈range n,(m.γ p p+∑ q∈range n,m.Γ p q p q) := by
    rw [NN,sum_inner]; sc p hp
    --> p : ℕ;  hp : p ∈ range n
    --> ⊢ inner ℝ ((m.c p) ((m.a p) m.Ψ)) (∑ p ∈ range n, (m.c p) ((m.a p) m.Ψ)) = m.γ p p + ∑ q ∈ range n, m.Γ p q p q
    have e q : m.Γ p q q p= -m.Γ p q p q := by rw [m.Γ_swap_right]
    simp [inner_sum,m.G,e,sum_add_distrib,SpinOrbitals.δ,mem_range.1 hp]
  simp only [inner_sub_left,inner_sub_right,real_inner_smul_left,real_inner_smul_right,b,m.normal] at k
  --> k : 0 ≤ ∑ p ∈ range (2 * n), (m.γ p p + ∑ q ∈ range (2 * n), m.Γ p q p q) - ↑5 * inner ℝ m.Ψ (NN m (2 * n) m.Ψ) - ((↑5 + 1) * inner ℝ (NN m (2 * n) m.Ψ) m.Ψ - (↑5 + 1) * (↑5 * 1))
  rw [real_inner_comm (NN m _ _) m.Ψ] at k
  --> k : 0 ≤ … - ↑5 * inner ℝ (NN m (2 * n) m.Ψ) m.Ψ - …
  simp only [a,dbl,sum_add_distrib,S2,Ga,ga,s2,add_zero] at k ⊢
  push_cast at k; linarith
lemma x23 (f) : S4 n f=S4 n fun p q r s=>f p r q s := sum_congr rfl fun _ _=>sum_comm
lemma x34 (f) : S4 n f=S4 n fun p q r s=>f p q s r := sum_congr rfl fun _ _=>sum_congr rfl fun _ _=>sum_comm
lemma dual {S T Q C} {ν τ:ℝ} (hS:P4 n S) (hT:P4 n T) (hQ:P4 n Q) (hC:psd n C) (h1:0≤ν) (h2:0≤τ) :
  0≤(S2 n (fun p q=>4*Q p q p q-2*Q p q q p)+30*ν+6*τ)+
  S2 n (fun p r=>((∑ q∈range n,(S p q r q+3*T p q r q-2*Q q p q r-2*Q p q r q+Q q p r q+Q p q q r))+5*C p r-(10*ν+τ)*dl p r)*ga m p r)+
  S4 n fun p q r s=>(S p r s q-2*T p s r q-T p r s q+Q p q r s-dl q s*C p r+ν*(dl p r*dl q s))*Ga m p q r s := by
  have a:=cS m hS; have b:=cT m hT; have c:=cQ m hQ; have d:=cC m hC
  --> a : 0 ≤ S4 n fun p q r s => S p q r s * (dl q s * ga m p r + Ga m p s q r)
  --> b : 0 ≤ S4 n fun p q r s => T p q r s * (3 * (dl q s * ga m p r) - 2 * Ga m p s r q - Ga m p s q r)
  --> c : 0 ≤ S4 n fun p q r s => Q p q r s * (4 * (dl p r * dl q s) - 2 * (dl p s * dl q r) - 2 * (dl p r * ga m q s) - 2 * (dl q s * ga m p r) + dl p s * ga m q r + dl q r * ga m p s + Ga m p q r s)
  --> d : 0 ≤ S2 n fun p r => C p r * (5 * ga m p r - ∑ q ∈ range n, Ga m p q r q)
  have e:=mul_nonneg h1 (cN m n); have f:=mul_le_mul_of_nonneg_left (cTr m n) h2
  --> e : 0 ≤ ν * (30 - 10 * ∑ p ∈ range n, ga m p p + S2 n fun p q => Ga m p q p q)
  --> f : τ * ∑ p ∈ range n, ga m p p ≤ τ * 6
  generalize ga m=g,Ga m=G at *
  --> g : ℕ → ℕ → ℝ;  G : ℕ → ℕ → ℕ → ℕ → ℝ
  --> a : 0 ≤ S4 n fun p q r s => S p q r s * (dl q s * g p r + G p s q r)
  --> b : 0 ≤ S4 n fun p q r s => T p q r s * (3 * (dl q s * g p r) - 2 * G p s r q - G p s q r)
  --> c : 0 ≤ S4 n fun p q r s => Q p q r s * (… - 2 * (dl p r * g q s) - 2 * (dl q s * g p r) + dl p s * g q r + dl q r * g p s + G p q r s)
  --> d : 0 ≤ S2 n fun p r => C p r * (5 * g p r - ∑ q ∈ range n, G p q r q)
  --> e : 0 ≤ ν * (30 - 10 * ∑ p ∈ range n, g p p + S2 n fun p q => G p q p q)
  --> f : τ * ∑ p ∈ range n, g p p ≤ τ * 6
  --> ⊢ 0 ≤ (… + S2 n fun p r => … * g p r) + S4 n fun p q r s => … * G p q r s
  have p (K:ℕ→ℕ→ℕ→ℕ→ℝ) : S4 n (fun p q r s=>K p q r s*G p s q r)=S4 n fun p q r s=>K p r s q*G p q r s := by rw [x34,x23]
  have p3 : S4 n (fun p q r s=>T p q r s*G p s r q)=S4 n fun p q r s=>T p s r q*G p q r s := by rw [x34,x23,x34]
  have p1:=p S; have p2:=p T
  --> p1 : (S4 n fun p q r s => S p q r s * G p s q r) = S4 n fun p q r s => S p r s q * G p q r s
  --> p2 : (S4 n fun p q r s => T p q r s * G p s q r) = S4 n fun p q r s => T p r s q * G p q r s
  have u (K:ℕ→ℕ→ℕ→ℝ) : ∑ p∈range n,∑ q∈range n,∑ r∈range n,K p q r=∑ p∈range n,∑ r∈range n,∑ q∈range n,K p q r := sum_congr rfl fun _ _=>sum_comm
  have u1:=u fun p q r=>S p q r q*g p r
  --> u1 : ∑ p ∈ range n, ∑ q ∈ range n, ∑ r ∈ range n, S p q r q * g p r = ∑ p ∈ range n, ∑ r ∈ range n, ∑ q ∈ range n, S p q r q * g p r
  have u2:=u fun p q r=>T p q r q*g p r
  --> u2 : ∑ p ∈ range n, ∑ q ∈ range n, ∑ r ∈ range n, T p q r q * g p r = ∑ p ∈ range n, ∑ r ∈ range n, ∑ q ∈ range n, T p q r q * g p r
  have u3:=u fun p q r=>Q p q r q*g p r
  --> u3 : ∑ p ∈ range n, ∑ q ∈ range n, ∑ r ∈ range n, Q p q r q * g p r = ∑ p ∈ range n, ∑ r ∈ range n, ∑ q ∈ range n, Q p q r q * g p r
  have u4:=u fun p q r=>Q p q q r*g p r
  --> u4 : ∑ p ∈ range n, ∑ q ∈ range n, ∑ r ∈ range n, Q p q q r * g p r = ∑ p ∈ range n, ∑ r ∈ range n, ∑ q ∈ range n, Q p q q r * g p r
  have u5:=sum_comm.trans (u fun p q r=>Q q p q r*g p r)
  --> u5 : ∑ x ∈ range n, ∑ y ∈ range n, ∑ r ∈ range n, Q x y x r * g y r = ∑ p ∈ range n, ∑ r ∈ range n, ∑ q ∈ range n, Q q p q r * g p r
  have u6:=sum_comm.trans (u fun p q r=>Q q p r q*g p r)
  --> u6 : ∑ x ∈ range n, ∑ y ∈ range n, ∑ r ∈ range n, Q x y r x * g y r = ∑ p ∈ range n, ∑ r ∈ range n, ∑ q ∈ range n, Q q p r q * g p r
  have u7:=u fun p q r=>C p r*G p q r q
  --> u7 : ∑ p ∈ range n, ∑ q ∈ range n, ∑ r ∈ range n, C p r * G p q r q = ∑ p ∈ range n, ∑ r ∈ range n, ∑ q ∈ range n, C p r * G p q r q
  have l (k:ℕ) [k.AtLeastTwo] (x y:ℝ) : x*((ofNat(k):ℝ)*y)=ofNat(k)*(x*y) := mul_left_comm _ _ _
  simp only [S2,S4,mul_add,mul_sub,add_mul,sub_mul,mul_assoc,l,sum_add_distrib,sum_sub_distrib,←mul_sum] at a b c d e p1 p2 p3 u7 ⊢
  --> a : 0 ≤ ∑ x ∈ range n, ∑ x_1 ∈ range n, ∑ x_2 ∈ range n, ∑ x_3 ∈ range n, S x x_1 x_2 x_3 * (dl x_1 x_3 * g x x_2) + ∑ x ∈ range n, ∑ x_1 ∈ range n, ∑ x_2 ∈ range n, ∑ x_3 ∈ range n, S x x_1 x_2 x_3 * G x x_3 x_1 x_2
  --> b : 0 ≤ 3 * ∑ i ∈ range n, ∑ i_1 ∈ range n, ∑ i_2 ∈ range n, ∑ i_3 ∈ range n, T i i_1 i_2 i_3 * (dl i_1 i_3 * g i i_2) - 2 * ∑ i ∈ range n, ∑ i_1 ∈ range n, ∑ i_2 ∈ range n, ∑ i_3 ∈ range n, T i i_1 i_2 i_3 * G i i_3 i_2 i_1 - ∑ x ∈ range n, ∑ x_1 ∈ range n, ∑ x_2 ∈ range n, ∑ x_3 ∈ range n, T x x_1 x_2 x_3 * G x x_3 x_1 x_2
  --> d : 0 ≤ 5 * ∑ i ∈ range n, ∑ i_1 ∈ range n, C i i_1 * g i i_1 - ∑ x ∈ range n, ∑ x_1 ∈ range n, C x x_1 * ∑ q ∈ range n, G x q x_1 q
  --> e : 0 ≤ ν * 30 - 10 * (ν * ∑ p ∈ range n, g p p) + ν * ∑ x ∈ range n, ∑ x_1 ∈ range n, G x x_1 x x_1
  --> p1 : ∑ x ∈ range n, ∑ x_1 ∈ range n, ∑ x_2 ∈ range n, ∑ x_3 ∈ range n, S x x_1 x_2 x_3 * G x x_3 x_1 x_2 = ∑ x ∈ range n, ∑ x_1 ∈ range n, ∑ x_2 ∈ range n, ∑ x_3 ∈ range n, S x x_2 x_3 x_1 * G x x_1 x_2 x_3
  --> p2 : ∑ x ∈ range n, ∑ x_1 ∈ range n, ∑ x_2 ∈ range n, ∑ x_3 ∈ range n, T x x_1 x_2 x_3 * G x x_3 x_1 x_2 = ∑ x ∈ range n, ∑ x_1 ∈ range n, ∑ x_2 ∈ range n, ∑ x_3 ∈ range n, T x x_2 x_3 x_1 * G x x_1 x_2 x_3
  --> p3 : ∑ x ∈ range n, ∑ x_1 ∈ range n, ∑ x_2 ∈ range n, ∑ x_3 ∈ range n, T x x_1 x_2 x_3 * G x x_3 x_2 x_1 = ∑ x ∈ range n, ∑ x_1 ∈ range n, ∑ x_2 ∈ range n, ∑ x_3 ∈ range n, T x x_3 x_2 x_1 * G x x_1 x_2 x_3
  --> u7 : … = ∑ x ∈ range n, ∑ x_1 ∈ range n, C x x_1 * ∑ i ∈ range n, G x i x_1 i  ⊢ (long)
  simp +contextual only [dl,ite_mul,mul_ite,one_mul,zero_mul,mul_zero,mul_one,sum_ite_irrel,sum_const_zero,sum_ite_eq,if_true] at a b c ⊢
  --> a : 0 ≤ ∑ x ∈ range n, ∑ x_1 ∈ range n, ∑ x_2 ∈ range n, S x x_1 x_2 x_1 * g x x_2 + …
  --> b : 0 ≤ 3 * ∑ x ∈ range n, ∑ x_1 ∈ range n, ∑ x_2 ∈ range n, T x x_1 x_2 x_1 * g x x_2 - … - …
  --> ⊢ (long)
  simp only [sum_mul]; linarith
end
lemma pK (k) : P4 58 (sK k) := by
  have z b i j : sZs b i j=sZ b i j := by
    unfold sZs; split_ifs with h
    --> h : j ≤ i  ⊢ sZl b i j = sZ b i j
    · exact fold 962 (sZ b) h
    --> h : ¬j ≤ i  ⊢ sZl b j i = sZ b i j
    · refine (fold 962 (sZ b) (show i ≤ j by omega)).trans ?_; /-> ⊢ sZ b j i = sZ b i j -/ simp only [sZ,min_comm,mul_comm]
  have p n b : psd n (sZs b) := by
    intro x
    refine (psd_gram n (range ((range n).sup (sLen b))) (fun i r=>if r<sLen b i then sL (sOff b i+r) else 0) x).trans_eq ?_
    --> ⊢ ∑ i ∈ range n, ∑ j ∈ range n, x i * (fun i j => ∑ a ∈ range ((range n).sup (sLen b)), (if a < sLen b i then sL (sOff b i + a) else 0) * if a < sLen b j then sL (sOff b j + a) else 0) i j * x j = …
    sc i hi; sc j hj
    --> i : ℕ;  hi : i ∈ range n;  j : ℕ;  hj : j ∈ range n  ⊢ … = x i * sZs b i j * x j
    simp only [z,sZ,ite_zero_mul_ite_zero,←lt_min_iff,pad ((min_le_left _ _).trans (le_sup hi))]
  have q n : psd n (sF k) := by
    intro x
    refine (psd_of_blocks (n:=n) (m:=8) (fun b _=>p ((range n).sup (sPl k)+1) b) (fun i=>sCl k i%8) (sPl k) (fun i h=>⟨by omega,Nat.lt_succ_of_le (le_sup (mem_range.2 h))⟩) fun i=>x i*sSg k i).trans_eq ?_
    --> ⊢ ∑ i ∈ range n, ∑ j ∈ range n, x i * sSg k i * (fun i j => if sCl k i % 8 = sCl k j % 8 then sZs (sCl k i % 8) (sPl k i) (sPl k j) else 0) i j * (x j * sSg k j) = …
    sc i hi; sc j hj; simp only [sF]; /-> i : ℕ;  hi : i ∈ range n;  j : ℕ;  hj : j ∈ range n  ⊢ (x i * sSg k i * …) * (x j * sSg k j) = x i * (sSg k i * sSg k j * if sCl k i % 8 = sCl k j % 8 then sZs (sCl k i % 8) (sPl k i) (sPl k j) else 0) * x j -/ ring
  simp only [P4,sK,Nat.div_add_mod]; /-> ⊢ psd (58 * 58) fun i j => sF k i j -/ exact q _
lemma sdp (H:Sdp.Facts) (m) : 0≤ s0+S2 58 (fun p q=>oH p q*ga m p q)+S4 58 fun p q r s=>sY p q r s*Ga m p q r s := by
  have q : P4 58 sQ := fun x=>(add_nonneg (pK 2 x) (pK 3 x)).trans_eq (qadd _ _ _ x).symm
  have k : 0≤ s0+S2 58 (fun p q=>sA p q*ga m p q)+S4 58 fun p q r s=>sY p q r s*Ga m p q r s := dual m (pK 0) (pK 1) q H.2.1 H.1.1 H.1.2
  have a := Fock.sum_inner_nonneg H.2.2.1 fun p=>m.a (2*p+0) m.Ψ
  --> a : 0 ≤ ∑ i ∈ range 58, ∑ j ∈ range 58, (oH i j - sA i j) * inner ℝ ((m.a (2 * i + 0)) m.Ψ) ((m.a (2 * j + 0)) m.Ψ)
  have b := Fock.sum_inner_nonneg H.2.2.1 fun p=>m.a (2*p+1) m.Ψ
  --> b : 0 ≤ ∑ i ∈ range 58, ∑ j ∈ range 58, (oH i j - sA i j) * inner ℝ ((m.a (2 * i + 1)) m.Ψ) ((m.a (2 * j + 1)) m.Ψ)
  simp only [S2,ga,s2,SpinOrbitals.γ,mul_add,sub_mul,sum_add_distrib,sum_sub_distrib] at k a b ⊢
  --> k : 0 ≤ s0 + (∑ x ∈ range 58, ∑ x_1 ∈ range 58, sA x x_1 * inner ℝ ((m.a (2 * x + 0)) m.Ψ) ((m.a (2 * x_1 + 0)) m.Ψ) + ∑ x ∈ range 58, ∑ x_1 ∈ range 58, sA x x_1 * inner ℝ ((m.a (2 * x + 1)) m.Ψ) ((m.a (2 * x_1 + 1)) m.Ψ)) + …
  --> a : 0 ≤ ∑ x ∈ range 58, ∑ x_1 ∈ range 58, oH x x_1 * inner ℝ ((m.a (2 * x + 0)) m.Ψ) ((m.a (2 * x_1 + 0)) m.Ψ) - ∑ x ∈ range 58, ∑ x_1 ∈ range 58, sA x x_1 * inner ℝ ((m.a (2 * x + 0)) m.Ψ) ((m.a (2 * x_1 + 0)) m.Ψ)
  --> b : 0 ≤ ∑ x ∈ range 58, ∑ x_1 ∈ range 58, oH x x_1 * inner ℝ ((m.a (2 * x + 1)) m.Ψ) ((m.a (2 * x_1 + 1)) m.Ψ) - ∑ x ∈ range 58, ∑ x_1 ∈ range 58, sA x x_1 * inner ℝ ((m.a (2 * x + 1)) m.Ψ) ((m.a (2 * x_1 + 1)) m.Ψ)
  --> ⊢ 0 ≤ s0 + (∑ x ∈ range 58, ∑ x_1 ∈ range 58, oH x x_1 * inner ℝ ((m.a (2 * x + 0)) m.Ψ) ((m.a (2 * x_1 + 0)) m.Ψ) + ∑ x ∈ range 58, ∑ x_1 ∈ range 58, oH x x_1 * inner ℝ ((m.a (2 * x + 1)) m.Ψ) ((m.a (2 * x_1 + 1)) m.Ψ)) + …
  linarith
end LL
end
end

-- Module Pair
def Pair.Facts : Prop :=
  (∀ «i» : ℕ, «i» < (3364 : ℕ) → (((Numerics.«pC» «i») < (4 : ℕ)) ∧ (((Numerics.«pL» «i») < (Numerics.«pN» (Numerics.«pC» «i»))) ∧ ((Numerics.«pE» (Numerics.«pC» «i») (Numerics.«pL» «i»)) = «i»)))) ∧
  (∀ «b» : ℕ, «b» < (4 : ℕ) → (∀ «a» : ℕ, «a» < (Numerics.«pN» «b») → … (the rest restates the numerics in Lean)
section
noncomputable section
namespace LL
open QM Numerics Finset
lemma blk (n) (G Y:ℕ→ℕ→ℝ) (hs:∀ i∈range n,∀ j∈range n,G i j=G j i) (h:psd n fun i j=>G i j-(∑ k∈range n,G i k*∑ l∈range n,Y k l*G j l)-0.000000001*dl i j) (z:ℕ→ℝ) : ∃ c:ℕ→ℝ,quad n Y z≤2*(∑ i∈range n,c i*z i)-quad n G c := by
  have k (c z:ℕ→ℝ) (e:∀ k∈range n,∑ i∈range n,c i*G i k=z k) : quad n G c=∑ i∈range n,c i*z i ∧ quad n Y z+0.000000001*(∑ i∈range n,c i*c i)≤quad n G c := by
    constructor
    --> ⊢ quad n G c = ∑ i ∈ range n, c i * z i
    · rw [quad,sum_comm]; sc i hi; /-> i : ℕ;  hi : i ∈ range n  ⊢ ∑ x ∈ range n, c x * G x i * c i = c i * z i -/ rw [←sum_mul,e i hi,mul_comm]
    --> ⊢ quad n Y z + 1e-9 * ∑ i ∈ range n, c i * c i ≤ quad n G c
    have p : 0≤quad n _ c := h c
    --> p : 0 ≤ quad n (fun i j => G i j - ∑ k ∈ range n, G i k * ∑ l ∈ range n, Y k l * G j l - 1e-9 * dl i j) c
    have a : quad n (fun i j=>∑ k∈range n,G i k*∑ l∈range n,Y k l*G j l) c=quad n Y z := by
      simp only [mul_sum,quad_sum]; unfold quad; sc k hk; sc l hl
      --> k : ℕ;  hk : k ∈ range n;  l : ℕ;  hl : l ∈ range n
      --> ⊢ ∑ i ∈ range n, ∑ j ∈ range n, c i * (fun i j => G i k * (Y k l * G j l)) i j * c j = z k * Y k l * z l
      rw [←e k hk,←e l hl,sum_mul,sum_mul_sum]; sc i hi; sc j hj; /-> i : ℕ;  hi : i ∈ range n;  j : ℕ;  hj : j ∈ range n  ⊢ c i * (fun i j => G i k * (Y k l * G j l)) i j * c j = c i * G i k * Y k l * (c j * G j l) -/ ring
    have b : quad n dl c=∑ i∈range n,c i*c i := by rw [qd]; sc i hi; /-> i : ℕ;  hi : i ∈ range n  ⊢ c i * ∑ j ∈ range n, dl i j * c j = c i * c i -/ rw [sdl (mem_range.1 hi)]
    rw [quad_sub,quad_sub,quad_mul,a,b] at p; /-> p : 0 ≤ quad n G c - quad n Y z - 1e-9 * ∑ i ∈ range n, c i * c i -/ linarith
  let T := Matrix.vecMulLinear (Matrix.of fun i j:Fin n=>G i j)
  let ex (v:Fin n→ℝ) (i:ℕ) := if h:i<n then v ⟨i,h⟩ else 0
  have t v k (h:k∈range n) : ∑ i∈range n,ex v i*G i k=T v ⟨k,mem_range.1 h⟩ := by simp [sum_range,ex,T,Matrix.vecMul,dotProduct]
  have inj : Function.Injective T := (injective_iff_map_eq_zero T).2 fun v hv=>by
    --> v : Fin n → ℝ;  hv : T v = 0  ⊢ v = 0
    obtain ⟨a,b⟩ := k (ex v) 0 fun k h=>by rw [t v k h,hv];/-> k : ℕ;  h : k ∈ range n  ⊢ 0 ⟨k, ⋯⟩ = 0 k -/ rfl
    --> a : quad n G (ex v) = ∑ i ∈ range n, ex v i * 0 i
    --> b : quad n Y 0 + 1e-9 * ∑ i ∈ range n, ex v i * ex v i ≤ quad n G (ex v)
    rw [a] at b; simp [quad,sum_range,ex] at b
    --> b : 1e-9 * ∑ x, v x * v x ≤ 0
    exact dotProduct_self_eq_zero.1 (le_antisymm (by unfold dotProduct;linarith) (sum_nonneg fun _ _=>mul_self_nonneg _))
  obtain ⟨v,hv⟩ := LinearMap.surjective_of_injective inj fun i=>z i
  --> v : Fin n → ℝ;  hv : T v = fun i => z ↑i
  obtain ⟨a,b⟩ := k (ex v) z fun k h=>by rw [t v k h,hv]
  --> a : quad n G (ex v) = ∑ i ∈ range n, ex v i * z i
  --> b : quad n Y z + 1e-9 * ∑ i ∈ range n, ex v i * ex v i ≤ quad n G (ex v)
  exact ⟨ex v,by linarith [sum_nonneg (s:=range n) fun i _=>mul_self_nonneg (ex v i)]⟩
lemma rei (H:Pair.Facts) (f:ℕ→ℝ) : ∑ i∈range 3364,f i=∑ b∈range 4,∑ a∈range (pN b),f (pE b a) := by
  rw [←sum_fiberwise_of_maps_to (g:=pC) (t:=range 4) fun i h=>mem_range.2 (H.1 i (mem_range.1 h)).1]
  --> ⊢ ∑ j ∈ range 4, ∑ i ∈ range 3364 with pC i = j, f i = ∑ b ∈ range 4, ∑ a ∈ range (pN b), f (pE b a)
  sc b hb
  --> b : ℕ;  hb : b ∈ range 4  ⊢ ∑ i ∈ range 3364 with pC i = b, f i = ∑ a ∈ range (pN b), f (pE b a)
  have u:=H.1; have v:=H.2.1 b (mem_range.1 hb)
  --> u : ∀ i < 3364, pC i < 4 ∧ pL i < pN (pC i) ∧ pE (pC i) (pL i) = i
  --> v : ∀ a < pN b, pE b a < 3364 ∧ pC (pE b a) = b ∧ pL (pE b a) = a
  apply sum_nbij' pL (pE b) <;> simp only [mem_filter,mem_range] <;> grind
lemma qb (H:Pair.Facts) {M:ℕ→ℕ→ℝ} (h:∀ i<3364,∀ j<3364,pC i=pC j ∨ M i j=0) (z) : quad 3364 M z=∑ b∈range 4,quad (pN b) (fun i j=>M (pE b i) (pE b j)) fun i=>z (pE b i) := by
  unfold quad; rw [rei H]; sc b hb; sc i hi
  --> b : ℕ;  hb : b ∈ range 4;  i : ℕ;  hi : i ∈ range (pN b)
  --> ⊢ ∑ j ∈ range 3364, z (pE b i) * M (pE b i) j * z j = ∑ j ∈ range (pN b), (fun i => z (pE b i)) i * (fun i j => M (pE b i) (pE b j)) i j * (fun i => z (pE b i)) j
  rw [rei H,sum_eq_single_of_mem b hb]
  --> ⊢ ∀ b_1 ∈ range 4, b_1 ≠ b → ∑ a ∈ range (pN b_1), z (pE b i) * M (pE b i) (pE b_1 a) * z (pE b_1 a) = 0
  refine fun c hc n=>sum_eq_zero fun j hj=>?_
  --> c : ℕ;  hc : c ∈ range 4;  n : c ≠ b;  j : ℕ;  hj : j ∈ range (pN c)
  --> ⊢ z (pE b i) * M (pE b i) (pE c j) * z (pE c j) = 0
  rw [mem_range] at hb hc hi hj
  --> hb : b < 4;  hi : i < pN b;  hc : c < 4;  hj : j < pN c
  have u:=H.2.1 b hb i hi; have v:=H.2.1 c hc j hj
  --> u : pE b i < 3364 ∧ pC (pE b i) = b ∧ pL (pE b i) = i
  --> v : pE c j < 3364 ∧ pC (pE c j) = c ∧ pL (pE c j) = j
  rw [(h _ u.1 _ v.1).resolve_left (by omega)]; /-> ⊢ z (pE b i) * 0 * z (pE c j) = 0 -/ ring
lemma sw {i} (h:i<3364) : pW i<3364 ∧ pW i/58=i%58 ∧ pW i%58=i/58 ∧ pW (pW i)=i := by
  have a : pW i/58=i%58 := by unfold pW; /-> ⊢ (58 * (i % 58) + i / 58) / 58 = i % 58 -/ omega
  have b : pW i%58=i/58 := by unfold pW; /-> ⊢ (58 * (i % 58) + i / 58) % 58 = i / 58 -/ omega
  refine ⟨by omega,a,b,?_⟩; rw [pW,a,b]; /-> ⊢ 58 * (i / 58) + i % 58 = i -/ omega
lemma res (f g:ℕ→ℝ) : ∑ i∈range 3364,f i*g i=∑ i∈range 3364,pT i*(f i+pS i*f (pW i))*(g i+pS i*g (pW i)) := by
  have k (F:ℕ→ℝ) : ∑ i∈range 3364,F i=(∑ i∈range 3364,(F i+F (pW i)))/2 := by
    have a i (h:i∈range 3364) := mem_range.2 (sw (mem_range.1 h)).1
    --> a : ∀ i ∈ range 3364, pW i ∈ range 3364
    have b i (h:i∈range 3364) := (sw (mem_range.1 h)).2.2.2
    --> b : ∀ i ∈ range 3364, pW (pW i) = i
    rw [sum_add_distrib,sum_nbij' (f:=fun i=>F (pW i)) (g:=F) pW pW a a b b fun _ _=>rfl]; /-> ⊢ ∑ i ∈ range 3364, F i = (∑ x ∈ range 3364, F x + ∑ x ∈ range 3364, F x) / 2 -/ ring
  rw [k]; conv_rhs => rw [k]
  --> ⊢ (∑ i ∈ range 3364, (f i * g i + f (pW i) * g (pW i))) / 2 = (∑ i ∈ range 3364, (… + pT (pW i) * (f (pW i) + pS (pW i) * f (pW (pW i))) * (g (pW i) + pS (pW i) * g (pW (pW i))))) / 2
  refine congrArg (fun x:ℝ=>x/2) ?_; sc i hi
  --> i : ℕ;  hi : i ∈ range 3364  ⊢ f i * g i + f (pW i) * g (pW i) = … + …
  simp only [pS,pT,(sw (mem_range.1 hi)).2.2.2]
  --> ⊢ f i * g i + f (pW i) * g (pW i) = (if pW i = i then 1 / 4 else 1 / 2) * (f i + (if pW i ≤ i then 1 else -1) * f (pW i)) * (g i + (if pW i ≤ i then 1 else -1) * g (pW i)) + (if i = pW i then 1 / 4 else 1 / 2) * (f (pW i) + (if i ≤ pW i then 1 else -1) * f i) * (g (pW i) + (if i ≤ pW i then 1 else -1) * g i)
  by_cases e:pW i=i
  --> e : pW i = i
  · simp [e]; /-> ⊢ f i * g i + f i * g i = 4⁻¹ * (f i + f i) * (g i + g i) + 4⁻¹ * (f i + f i) * (g i + g i) -/ ring
  --> e : ¬pW i = i
  · split_ifs <;> first | omega | ring
def pp (i:ℕ) (y:Config 2) := ph (i/58) (y 0)*ph (i%58) (y 1)
@[fun_prop] lemma tpp (i) : Trial (pp i) := t2p (tph _) (tph _)
def ch (i y) := pp i y+pS i*pp (pW i) y
@[fun_prop] lemma tch (i) : Trial (ch i) := by unfold ch; /-> ⊢ Trial fun y => pp i y + pS i * pp (pW i) y -/ fun_prop
def w2 (y:Config 2) := w ‖y 0-y 1‖
def v2 (y:Config 2) := 1/‖y 0-y 1‖+wV ‖y 0-y 1‖
lemma twV : Tempered fun x:Space=>wV ‖x‖ := (Tempered.const _).sub ((Tempered.const _).mul (wg (by norm_num)))
lemma wvv {N} {i j:Fin N} (h:i≠j) : Weight fun y:Config N=>1/‖y i-y j‖+wV ‖y i-y j‖ := by
  have k (f:Space→ℝ) (hf:Tempered f) : Tempered fun y:Config N=>f (y i-y j) := by fun_prop
  exact Weight.add (by fun_prop (disch:=assumption)) (k _ twV).weight
@[fun_prop] lemma wv2 : Weight v2 := wvv (by decide)
lemma gram (H:Two.Facts) {i j} (hi:i<3364) (hj:j<3364) : pG i j=∫ y,w2 y*(ch i y*ch j y) := by
  have ww : Weight w2 := (tk2 (tw H)).weight
  have e i j : ∫ y,w2 y*(pp i y*pp j y)=W (fun x=>ph (i/58) x*ph (j/58) x) fun x=>ph (i%58) x*ph (j%58) x := by
    unfold W R w2 pp; congr 1; ext; /-> x✝ : Config 2  ⊢ w ‖x✝ 0 - x✝ 1‖ * (ph (i / 58) (x✝ 0) * ph (i % 58) (x✝ 1) * (ph (j / 58) (x✝ 0) * ph (j % 58) (x✝ 1))) = (fun x => w ‖x‖) (x✝ 0 - x✝ 1) * (… (x✝ 0) * (fun x => ph (i % 58) x * ph (j % 58) x) (x✝ 1)) -/ ring
  have f y : w2 y*(ch i y*ch j y)=w2 y*(pp i y*pp j y)+pS i*(w2 y*(pp (pW i) y*pp j y))+pS j*(w2 y*(pp i y*pp (pW j) y))+pS i*pS j*(w2 y*(pp (pW i) y*pp (pW j) y)) := by unfold ch; /-> ⊢ w2 y * ((pp i y + pS i * pp (pW i) y) * (pp j y + pS j * pp (pW j) y)) = … -/ ring
  simp (disch:=fun_prop) only [f,integral_add,integral_const_mul]
  --> ⊢ pG i j = (((∫ (a : Config 2), w2 a * (pp i a * pp j a)) + pS i * ∫ (a : Config 2), w2 a * (pp (pW i) a * pp j a)) + pS j * ∫ (a : Config 2), w2 a * (pp i a * pp (pW j) a)) + pS i * pS j * ∫ (a : Config 2), w2 a * (pp (pW i) a * pp (pW j) a)
  simp only [e,sw hi,sw hj]
  --> ⊢ pG i j = (((W (fun x => ph (i / 58) x * ph (j / 58) x) fun x => ph (i % 58) x * ph (j % 58) x) + pS i * W (fun x => ph (i % 58) x * ph (j / 58) x) fun x => ph (i / 58) x * ph (j % 58) x) + pS j * W (fun x => ph (i / 58) x * ph (j % 58) x) fun x => ph (i % 58) x * ph (j / 58) x) + pS i * pS j * W (fun x => ph (i % 58) x * ph (j % 58) x) fun x => ph (i / 58) x * ph (j / 58) x
  simp (disch:=omega) only [pG,Gv H]
  --> ⊢ (((1 + pS i * pS j) * W … …) + (pS i + pS j) * …) = (((W (fun x => ph (i / 58) x * ph (j / 58) x) fun x => ph (i % 58) x * ph (j % 58) x) + pS i * W (fun x => ph (i % 58) x * ph (j / 58) x) fun x => ph (i / 58) x * ph (j % 58) x) + pS j * W (fun x => ph (i / 58) x * ph (j % 58) x) fun x => ph (i % 58) x * ph (j / 58) x) + …
  rw [Wc (fun x=>ph (i%58) x*ph (j/58) x),Wc (fun x=>ph (i%58) x*ph (j%58) x)]; /-> ⊢ … = ((… + pS i * …) + pS j * W (fun x => ph (i / 58) x * ph (j % 58) x) fun x => ph (i % 58) x * ph (j / 58) x) + pS i * pS j * W (fun x => ph (i / 58) x * ph (j / 58) x) fun x => ph (i % 58) x * ph (j % 58) x -/ ring
lemma twobody (H:Two.Facts) (P:Pair.Facts) {u:Config 2→ℝ} (hu:Trial u) : quad 3364 py (fun i=>∫ y,pp i y*u y)≤∫ y,v2 y*u y^2 := by
  have ww : Weight w2 := (tk2 (tw H)).weight
  have e z : quad 3364 py z=quad 3364 pY fun i=>z i+pS i*z (pW i) := by
    rw [qd,res,quad]; sc i hi
    --> i : ℕ;  hi : i ∈ range 3364
    --> ⊢ pT i * (z i + pS i * z (pW i)) * (∑ j ∈ range 3364, py i j * z j + pS i * ∑ j ∈ range 3364, py (pW i) j * z j) = ∑ j ∈ range 3364, (z i + pS i * z (pW i)) * pY i j * (z j + pS j * z (pW j))
    rw [res (py i),res (py (pW i))]; simp only [mul_sum,←sum_add_distrib]; sc j hj; unfold pY; /-> j : ℕ;  hj : j ∈ range 3364  ⊢ pT i * (z i + pS i * z (pW i)) * (pT j * (py i j + pS j * py i (pW j)) * (z j + pS j * z (pW j)) + pS i * (pT j * (py (pW i) j + pS j * py (pW i) (pW j)) * (z j + pS j * z (pW j)))) = (z i + pS i * z (pW i)) * (pT i * pT j * (py i j + pS j * py i (pW j) + pS i * (py (pW i) j + pS j * py (pW i) (pW j)))) * (z j + pS j * z (pW j)) -/ ring
  let z i := ∫ y,ch i y*u y
  have ez i : (∫ y,pp i y*u y)+pS i*(∫ y,pp (pW i) y*u y)=z i := by
    simp (disch:=fun_prop) only [z,ch,add_mul,mul_assoc,integral_add,integral_const_mul]
  rw [e]; simp only [ez]
  --> ⊢ (quad 3364 pY fun i => z i) ≤ ∫ (y : Config 2), v2 y * u y ^ 2
  have k b (hb:b∈range 4) := blk (pN b) (fun i j=>pG (pE b i) (pE b j)) (fun i j=>pY (pE b i) (pE b j)) (fun i hi j hj=>by
    --> b : ℕ;  hb : b ∈ range 4;  i : ℕ;  hi : i ∈ range (pN b);  j : ℕ;  hj : j ∈ range (pN b)
    --> ⊢ pG (pE b i) (pE b j) = pG (pE b j) (pE b i)
    rw [mem_range] at hb hi hj
    --> hb : b < 4;  hi : i < pN b;  hj : j < pN b
    have x:=(P.2.1 b hb i hi).1; have y:=(P.2.1 b hb j hj).1
    --> x : pE b i < 3364;  y : pE b j < 3364
    rw [gram H x y,gram H y x]; simp only [mul_comm]) (fun x=>(P.2.2.2.1 b (mem_range.1 hb) x).trans_eq (by
      --> b : ℕ;  hb : b ∈ range 4;  x : ℕ → ℝ
      --> ⊢ ∑ i ∈ range (pN b), ∑ j ∈ range (pN b), x i * (fun i j => pG (pE b i) (pE b j) - ∑ k ∈ range (pN b), pG (pE b i) (pE b k) * pX b j k - 1e-9 * dl i j) i j * x j = ∑ i ∈ range (pN b), ∑ j ∈ range (pN b), x i * (fun i j => pG (pE b i) (pE b j) - ∑ k ∈ range (pN b), pG (pE b i) (pE b k) * ∑ l ∈ range (pN b), pY (pE b k) (pE b l) * pG (pE b j) (pE b l) - 1e-9 * dl i j) i j * x j
      sc i hi; sc j hj; beta_reduce; congr 4; sc k hk; rw [pX,if_pos ⟨mem_range.1 hj,mem_range.1 hk⟩])) fun i=>z (pE b i)
  --> k : ∀ b ∈ range 4, ∃ c, (quad (pN b) (fun i j => pY (pE b i) (pE b j)) fun i => z (pE b i)) ≤ 2 * ∑ i ∈ range (pN b), c i * z (pE b i) - quad (pN b) (fun i j => pG (pE b i) (pE b j)) c
  choose! c hc using k
  --> c : ℕ → ℕ → ℝ
  --> hc : ∀ b ∈ range 4, (quad (pN b) (fun i j => pY (pE b i) (pE b j)) fun i => z (pE b i)) ≤ 2 * ∑ i ∈ range (pN b), c b i * z (pE b i) - quad (pN b) (fun i j => pG (pE b i) (pE b j)) (c b)
  let d i := c (pC i) (pL i)
  trans 2*(∑ i∈range 3364,d i*z i)-quad 3364 pG d
  --> ⊢ (quad 3364 pY fun i => z i) ≤ 2 * ∑ i ∈ range 3364, d i * z i - quad 3364 pG d
  · rw [qb P fun i a j b=>(P.2.2.1 i a j b).imp_right And.left,qb P fun i a j b=>(P.2.2.1 i a j b).imp_right And.right,rei P,mul_sum,←sum_sub_distrib]
    --> ⊢ (∑ b ∈ range 4, quad (pN b) (fun i j => pY (pE b i) (pE b j)) fun i => z (pE b i)) ≤ ∑ x ∈ range 4, (2 * ∑ a ∈ range (pN x), d (pE x a) * z (pE x a) - quad (pN x) (fun i j => pG (pE x i) (pE x j)) fun i => d (pE x i))
    refine sum_le_sum fun b hb=>(hc b hb).trans_eq ?_
    --> b : ℕ;  hb : b ∈ range 4
    --> ⊢ 2 * ∑ i ∈ range (pN b), c b i * z (pE b i) - quad (pN b) (fun i j => pG (pE b i) (pE b j)) (c b) = 2 * ∑ a ∈ range (pN b), d (pE b a) * z (pE b a) - quad (pN b) (fun i j => pG (pE b i) (pE b j)) fun i => d (pE b i)
    have t i (hi:i∈range (pN b)) : d (pE b i)=c b i := by simp only [d,P.2.1 b (mem_range.1 hb) i (mem_range.1 hi)]
    simp +contextual only [quad,t]
  --> ⊢ 2 * ∑ i ∈ range 3364, d i * z i - quad 3364 pG d ≤ ∫ (y : Config 2), v2 y * u y ^ 2
  clear_value d
  have g := @gram H
  --> g : ∀ {i j : ℕ}, i < 3364 → j < 3364 → pG i j = ∫ (y : Config 2), w2 y * (ch i y * ch j y)
  generalize 3364=n at g ⊢
  --> n : ℕ;  g : ∀ {i j : ℕ}, i < n → j < n → pG i j = ∫ (y : Config 2), w2 y * (ch i y * ch j y)
  --> ⊢ 2 * ∑ i ∈ range n, d i * z i - quad n pG d ≤ ∫ (y : Config 2), v2 y * u y ^ 2
  let s y := ∑ i∈range n,d i*ch i y
  have ts : Trial s := Trial.sum _ fun _ _=>by fun_prop
  have a : ∑ i∈range n,d i*z i=∫ y,s y*u y := by
    simp only [s,z,sum_mul,mul_assoc]; rw [integral_finsetSum _ fun _ _=>by fun_prop]; /-> ⊢ ∑ x ∈ range n, d x * ∫ (y : Config 2), ch x y * u y = ∑ i ∈ range n, ∫ (a : Config 2), d i * (ch i a * u a) -/ simp only [integral_const_mul]
  have b : quad n pG d=∫ y,w2 y*(s y*s y) := by
    have := integral_sum_mul_sum (μ:=volume) (u:=fun i y=>w2 y*ch i y) (w:=ch) (range n) (range n) d d fun _ _ _ _=>by simp only [mul_assoc]; /-> x✝² : x✝³ ∈ range n;  x✝ : x✝¹ ∈ range n  ⊢ Integrable (fun x => w2 x * (ch x✝³ x * ch x✝¹ x)) volume -/ fun_prop
    --> this : ∫ (x : Config 2), (∑ i ∈ range n, d i * (w2 x * ch i x)) * ∑ j ∈ range n, d j * ch j x = ∑ i ∈ range n, ∑ j ∈ range n, (d i * ∫ (x : Config 2), w2 x * ch i x * ch j x) * d j
    refine Eq.trans ?_ (this.symm.trans ?_)
    --> ⊢ quad n pG d = ∑ i ∈ range n, ∑ j ∈ range n, (d i * ∫ (x : Config 2), w2 x * ch i x * ch j x) * d j
    · unfold quad; sc i hi; sc j hj; /-> i : ℕ;  hi : i ∈ range n;  j : ℕ;  hj : j ∈ range n  ⊢ d i * pG i j * d j = (d i * ∫ (x : Config 2), w2 x * ch i x * ch j x) * d j -/ simp only [g (mem_range.1 hi) (mem_range.1 hj),mul_assoc]
    --> ⊢ ∫ (x : Config 2), (∑ i ∈ range n, d i * (w2 x * ch i x)) * ∑ j ∈ range n, d j * ch j x = …
    · simp only [mul_left_comm (d _),←mul_sum,mul_assoc,s]
  clear_value s
  rw [a,b,←integral_const_mul,←integral_sub (by fun_prop) (by fun_prop)]
  --> ⊢ ∫ (a : Config 2), 2 * (s a * u a) - w2 a * (s a * s a) ≤ ∫ (y : Config 2), v2 y * u y ^ 2
  refine integral_mono_ae (by fun_prop) (by fun_prop) ?_
  --> ⊢ (fun a => 2 * (s a * u a) - w2 a * (s a * s a)) ≤ᵐ[volume] fun y => v2 y * u y ^ 2
  filter_upwards [ae_distinct] with y hy
  --> y : Config 2;  hy : ∀ (i j : Fin 2), i ≠ j → y i ≠ y j
  --> ⊢ 2 * (s y * u y) - w2 y * (s y * s y) ≤ v2 y * u y ^ 2
  obtain ⟨p,q⟩ : 0<v2 y ∧ 1≤w2 y*v2 y := wpt H (norm_pos_iff.2 (sub_ne_zero.2 (hy 0 1 (by decide))))
  apply le_of_mul_le_mul_left _ p
  --> ⊢ v2 y * (2 * (s y * u y) - w2 y * (s y * s y)) ≤ v2 y * (v2 y * u y ^ 2)
  nlinarith only [sq_nonneg (v2 y*u y-s y),mul_le_mul_of_nonneg_left q (sq_nonneg (s y))]
def k0 := nuclearRepulsion (dilated 0.83 nuclei)-2.295-1.71*Real.exp (-0.11664)
lemma ons (x:Config 6) : k0+(∑ i,v1 (x i))+(∑ i,∑ j∈Iio i,v2 ![x i,x j])≤(molecule 6 3 (dilated 0.83 nuclei)).potential x := by
  have k := (posKernel_gaussian (a:=0.009) (by norm_num)).onsager x (range 2) (fun _=>3) fun a=>pt (oY a)
  --> k : ∑ i, (∑ a ∈ range 2, 3 * Real.exp (-9e-3 * ‖x i - pt (oY a)‖ ^ 2) - Real.exp (-9e-3 * ‖x i - x i‖ ^ 2) / 2) - (∑ a ∈ range 2, ∑ b ∈ range 2, 3 * Real.exp (-9e-3 * ‖pt (oY a) - pt (oY b)‖ ^ 2) * 3) / 2 ≤ ∑ i, ∑ j < i, Real.exp (-9e-3 * ‖x i - x j‖ ^ 2)
  have d : -0.009*‖pt (oY 0)-pt (oY 1)‖^2= -0.11664 := by
    rw [EuclideanSpace.norm_sq_eq]; norm_num [Fin.sum_univ_three,pt,oY]; simp; /-> ⊢ 9 / 1000 * (324 / 25) = 729 / 6250 -/ norm_num
  have z (y:Space) : Real.exp (-0.009*‖y-y‖^2)=1 := by simp
  have r a : !₂[0.83*nX a 0,0.83*nX a 1,0.83*nX a 2]=pt (oR a) := by ext k; /-> k : Fin 3  ⊢ !₂[0.83 * nX a 0, 0.83 * nX a 1, 0.83 * nX a 2].ofLp k = (pt (oR a)).ofLp k -/ fin_cases k <;> rfl
  simp only [s2,z,norm_sub_rev (pt (oY 1)) (pt (oY 0)),d] at k
  --> k : ∑ x_1, (3 * Real.exp (-9e-3 * ‖x x_1 - pt (oY 0)‖ ^ 2) + 3 * Real.exp (-9e-3 * ‖x x_1 - pt (oY 1)‖ ^ 2) - 1 / 2) - (3 * 1 * 3 + 3 * Real.exp (-0.11664) * 3 + (3 * Real.exp (-0.11664) * 3 + 3 * 1 * 3)) / 2 ≤ …
  simp only [molecule,coulomb,k0,dil,sum_nucleiOf,r,s3,v1,v2,wV,G,ri,Matrix.cons_val_zero,Matrix.cons_val_one,div_eq_mul_one_div (nZ _)]
  simp only [sum_add_distrib,sum_sub_distrib,←mul_sum] at k ⊢
  --> k : 3 * ∑ i, Real.exp (-9e-3 * ‖x i - pt (oY 0)‖ ^ 2) + 3 * ∑ i, Real.exp (-9e-3 * ‖x i - pt (oY 1)‖ ^ 2) - ∑ x, 1 / 2 - … ≤ …
  --> ⊢ (long)
  have a : ∑ i:Fin 6,∑ j∈Iio i,(0.001:ℝ)=0.015 := by norm_num [Fin.sum_univ_succ]
  have b : ∑ i:Fin 6,(1/2:ℝ)=3 := by norm_num
  rw [show nZ 0=4 from rfl,show nZ 1=1 from rfl,show nZ 2=2 from rfl]
  linarith
lemma lower (O:One.Facts) (T:Two.Facts) (S:Sdp.Facts) (P:Pair.Facts) : -pB≤curve 0.83 := by
  refine (regular_molecule _ _ _).le_groundEnergy_iff_states.2 fun f ⟨sm,cp,pa,no⟩=>?_
  --> f : (Fin 6 → Space) → ℝ;  x✝ : (molecule 6 3 (dilated 0.83 nuclei)).IsState f;  sm : ContDiff ℝ (↑⊤) f
  --> cp : HasCompactSupport f;  pa : (molecule 6 3 (dilated 0.83 nuclei)).Allowed f
  --> no : ∫ (x : Fin 6 → Space), f x ^ 2 = 1  ⊢ -pB ≤ (molecule 6 3 (dilated 0.83 nuclei)).energy f
  have hf : Test f := ⟨sm,cp⟩
  have tf := hf.trial
  --> tf : Trial f
  obtain ⟨m,m1,m2⟩ := exists_spinOrbitals (up:=3) (n:=116) (·%2) (f:=fun p=>ph (p/2)) (by omega) pa hf.rapid no (fun _ _=>(tph _).rapid) (by
    --> ⊢ psd 116 fun p q => SpinOrbitals.δ p q - SpinOrbitals.δ (p % 2) (q % 2) * ∫ (y : Space), ph (p / 2) y * ph (q / 2) y
    have e p q : ∫ y,ph p y*ph q y=o_pp 0 p q := by
      simpa only [I,one,one_mul,ph,o_pp,oh_pp] using LLm (n:=156) (m:=156) wone Om (oP p) (oP q)
    simp only [e]; /-> ⊢ psd 116 fun p q => SpinOrbitals.δ p q - SpinOrbitals.δ (p % 2) (q % 2) * o_pp 0 (p / 2) (q / 2) -/ exact O.2.2.2.2.1)
  --> m : SpinOrbitals (fun x => x % 2) (spinCount 6 3)
  --> m1 : ∀ p < 116, ∀ q < 116, p % 2 = q % 2 → m.γ p q = spinRdm₁ 3 f (p % 2) (ph (p / 2)) (ph (q / 2))
  --> m2 : ∀ p < 116, ∀ q < 116, ∀ r < 116, ∀ s < 116, p % 2 = r % 2 → q % 2 = s % 2 → m.Γ p q r s = spinRdm₂ 3 f (p % 2) (q % 2) (ph (p / 2)) (ph (q / 2)) (ph (r / 2)) (ph (s / 2))
  have a s (hs:s<2) := lift_spin (up:=3) (t:=range 58) (M:=fun p q=> -oH p q) (f:=ph) (e:= -0.53045) s (by omega) hf wv1 (fun _ _=>(tph _).rapid) fun u hu=>by
    --> s : ℕ;  hs : s < 2;  u : Space → ℝ;  hu : Test u
    --> ⊢ -0.53045 * ∫ (y : Space), u y ^ 2 ≤ form₁ v1 u u + ∑ a ∈ range 58, ∑ b ∈ range 58, -oH a b * ((∫ (y : Space), ph a y * u y) * ∫ (y : Space), ph b y * u y)
    have := onebody O hu.trial
    --> this : (quad 58 oH fun p => ∫ (x : Space), ph p x * u x) ≤ form₁ v1 u u + 0.53045 * ∫ (x : Space), u x ^ 2
    simp only [quad,mul_comm _ (oH _ _),mul_assoc] at this
    --> this : ∑ x ∈ range 58, ∑ x_1 ∈ range 58, oH x x_1 * ((∫ (x_2 : Space), ph x x_2 * u x_2) * ∫ (x : Space), ph x_1 x * u x) ≤ …
    simp only [neg_mul,sum_neg_distrib]; /-> ⊢ -(0.53045 * ∫ (y : Space), u y ^ 2) ≤ form₁ v1 u u + -∑ x ∈ range 58, ∑ x_1 ∈ range 58, oH x x_1 * ((∫ (y : Space), ph x y * u y) * ∫ (y : Space), ph x_1 y * u y) -/ linarith
  --> a : ∀ s < 2, (↑(spinCount 6 3 s) * -0.53045 * ∫ (x : Config 6), f x ^ 2) - ∑ a ∈ range 58, ∑ b ∈ range 58, -oH a b * spinRdm₁ 3 f s (ph a) (ph b) ≤ ∑ i with spin 3 i = s, ((∫ (x : Config 6), gradSqOf i f x) / 2 + ∫ (x : Config 6), v1 (x i) * f x ^ 2)
  have b s t := lift_pairs (up:=3) (I:=range 3364) (M:=py) (f:=fun i=>ph (i/58)) (g:=fun i=>ph (i%58)) s t pa hf wv2 (fun _ _=>⟨(tph _).rapid,(tph _).rapid⟩) fun u hu _=>by
    --> s t : ℕ;  u : (Fin 2 → Space) → ℝ;  hu : Test u;  x✝ : s = t → Pauli 2 u
    --> ⊢ ∑ a ∈ range 3364, ∑ b ∈ range 3364, py a b * ((∫ (y : Fin 2 → Space), ph (a / 58) (y 0) * ph (a % 58) (y 1) * u y) * ∫ (y : Fin 2 → Space), ph (b / 58) (y 0) * ph (b % 58) (y 1) * u y) ≤ ∫ (y : Config 2), v2 y * u y ^ 2
    refine le_of_eq_of_le ?_ (twobody T P hu.trial); unfold quad pp; sc i hi; sc j hj; /-> i : ℕ;  hi : i ∈ range 3364;  j : ℕ;  hj : j ∈ range 3364  ⊢ py i j * ((∫ (y : Fin 2 → Space), ph (i / 58) (y 0) * ph (i % 58) (y 1) * u y) * ∫ (y : Fin 2 → Space), ph (j / 58) (y 0) * ph (j % 58) (y 1) * u y) = (fun i => ∫ (y : Config 2), ph (i / 58) (y 0) * ph (i % 58) (y 1) * u y) i * py i j * (fun i => ∫ (y : Config 2), ph (i / 58) (y 0) * ph (i % 58) (y 1) * u y) j -/ ring
  --> b : ∀ (s t : ℕ), ∑ a ∈ range 3364, ∑ b ∈ range 3364, py a b * spinRdm₂ 3 f s t (ph (a / 58)) (ph (a % 58)) (ph (b / 58)) (ph (b % 58)) ≤ ∑ i with spin 3 i = s, ∑ j with spin 3 j = t ∧ j ≠ i, ∫ (x : Config 6), v2 ![x i, x j] * f x ^ 2
  have dm p {s} (h:s<2) : (2*p+s)/2=p ∧ (2*p+s)%2=s := by omega
  have a' s (hs:s<2) : S2 58 (fun p q=>oH p q*m.γ (2*p+s) (2*q+s))=S2 58 fun p q=>oH p q*spinRdm₁ 3 f s (ph p) (ph q) := by
    unfold S2; sc p hp; sc q hq; rw [mem_range] at hp hq
    --> p : ℕ;  hp : p < 58;  q : ℕ;  hq : q < 58
    --> ⊢ (fun p q => oH p q * m.γ (2 * p + s) (2 * q + s)) p q = (fun p q => oH p q * spinRdm₁ 3 f s (ph p) (ph q)) p q
    beta_reduce; rw [m1 _ (by omega) _ (by omega) (by omega)]; /-> ⊢ oH p q * spinRdm₁ 3 f ((2 * p + s) % 2) (ph ((2 * p + s) / 2)) (ph ((2 * q + s) / 2)) = … -/ simp only [dm _ hs]
  have b' s (hs:s∈range 2) t (ht:t∈range 2) := le_of_eq_of_le (a:=S4 58 fun p q r u=>(sY p q r u+sY q p u r)*m.Γ (2*p+s) (2*q+t) (2*r+s) (2*u+t)) (by
    --> s : ℕ;  hs : s ∈ range 2;  t : ℕ;  ht : t ∈ range 2
    --> ⊢ (S4 58 fun p q r u => (sY p q r u + sY q p u r) * m.Γ (2 * p + s) (2 * q + t) (2 * r + s) (2 * u + t)) = ∑ a ∈ range 3364, ∑ b ∈ range 3364, py a b * spinRdm₂ 3 f s t (ph (a / 58)) (ph (a % 58)) (ph (b / 58)) (ph (b % 58))
    rw [←flat,show 58*58=3364 from rfl]; sc i hi; sc j hj; rw [mem_range] at hi hj hs ht
    --> hs : s < 2;  ht : t < 2;  i : ℕ;  hi : i < 3364;  j : ℕ;  hj : j < 3364
    --> ⊢ (sY (i / 58) (i % 58) (j / 58) (j % 58) + sY (i % 58) (i / 58) (j % 58) (j / 58)) * m.Γ (2 * (i / 58) + s) (2 * (i % 58) + t) (2 * (j / 58) + s) (2 * (j % 58) + t) = py i j * spinRdm₂ 3 f s t (ph (i / 58)) (ph (i % 58)) (ph (j / 58)) (ph (j % 58))
    rw [m2 _ (by omega) _ (by omega) _ (by omega) _ (by omega) (by omega) (by omega)]; simp only [dm _ hs,dm _ ht,py]) (b s t)
  --> b' : ∀ s ∈ range 2, ∀ t ∈ range 2, (S4 58 fun p q r u => (sY p q r u + sY q p u r) * m.Γ (2 * p + s) (2 * q + t) (2 * r + s) (2 * u + t)) ≤ ∑ i with spin 3 i = s, ∑ j with spin 3 j = t ∧ j ≠ i, ∫ (x : Config 6), v2 ![x i, x j] * f x ^ 2
  have B := sum_le_sum fun s hs=>sum_le_sum (b' s hs)
  --> B : (∑ i ∈ range 2, ∑ i_1 ∈ range 2, S4 58 fun p q r u => (sY p q r u + sY q p u r) * m.Γ (2 * p + i) (2 * q + i_1) (2 * r + i) (2 * u + i_1)) ≤ ∑ i ∈ range 2, ∑ i_1 ∈ range 2, ∑ i with spin 3 i = i, ∑ j with spin 3 j = i_1 ∧ j ≠ i, ∫ (x : Config 6), v2 ![x i, x j] * f x ^ 2
  rw [←sum_pairs_by_spin] at B
  --> B : … ≤ ∑ i, ∑ j < i, ((∫ (x : Config 6), v2 ![x i, x j] * f x ^ 2) + ∫ (x : Config 6), v2 ![x j, x i] * f x ^ 2)
  have sy (s t:ℕ) : S4 58 (fun p q r u=>sY q p u r*m.Γ (2*p+s) (2*q+t) (2*r+s) (2*u+t))=S4 58 fun p q r u=>sY p q r u*m.Γ (2*p+t) (2*q+s) (2*r+t) (2*u+s) := by
    rw [x34]; unfold S4; rw [sum_comm]; sc p hp; sc q hq; sc r hr; sc u hu
    --> p : ℕ;  hp : p ∈ range 58;  q : ℕ;  hq : q ∈ range 58;  r : ℕ;  hr : r ∈ range 58;  u : ℕ
    --> hu : u ∈ range 58
    --> ⊢ (fun p q r s_1 => sY q p r s_1 * m.Γ (2 * p + s) (2 * q + t) (2 * s_1 + s) (2 * r + t)) q p r u = (fun p q r u => …) p q r u
    beta_reduce; /-> ⊢ sY p q r u * m.Γ (2 * q + s) (2 * p + t) (2 * u + s) (2 * r + t) = … -/ rw [m.Γ_swap_left,m.Γ_swap_right,neg_neg]
  have vs (i j:Fin 6) : (∫ x:Config 6,v2 ![x i,x j]*f x^2)+(∫ x:Config 6,v2 ![x j,x i]*f x^2)=2*∫ x:Config 6,v2 ![x i,x j]*f x^2 := by simp [v2,norm_sub_rev,two_mul]
  simp only [vs,←mul_sum,add_mul,a4,sy,s2] at B
  have A := add_spins (a 0 (by omega)) (a 1 (by omega))
  --> A : (↑(spinCount 6 3 0) * -0.53045 * ∫ (x : Config 6), f x ^ 2) - ∑ a ∈ range 58, ∑ b ∈ range 58, -oH a b * spinRdm₁ 3 f 0 (ph a) (ph b) + ((↑(spinCount 6 3 1) * -0.53045 * ∫ (x : Config 6), f x ^ 2) - ∑ a ∈ range 58, ∑ b ∈ range 58, -oH a b * spinRdm₁ 3 f 1 (ph a) (ph b)) ≤ ∑ i, ((∫ (x : Config 6), gradSqOf i f x) / 2 + ∫ (x : Config 6), v1 (x i) * f x ^ 2)
  have D := sdp S m
  --> D : 0 ≤ (s0 + S2 58 fun p q => oH p q * ga m p q) + S4 58 fun p q r s => sY p q r s * Ga m p q r s
  have a0:=a' 0 (by omega); have a1:=a' 1 (by omega)
  --> a0 : (S2 58 fun p q => oH p q * m.γ (2 * p + 0) (2 * q + 0)) = S2 58 fun p q => oH p q * spinRdm₁ 3 f 0 (ph p) (ph q)
  --> a1 : (S2 58 fun p q => oH p q * m.γ (2 * p + 1) (2 * q + 1)) = S2 58 fun p q => oH p q * spinRdm₁ 3 f 1 (ph p) (ph q)
  simp only [S2] at a0 a1
  --> a0 : ∑ x ∈ range 58, ∑ x_1 ∈ range 58, oH x x_1 * m.γ (2 * x + 0) (2 * x_1 + 0) = ∑ x ∈ range 58, ∑ x_1 ∈ range 58, oH x x_1 * spinRdm₁ 3 f 0 (ph x) (ph x_1)
  --> a1 : ∑ x ∈ range 58, ∑ x_1 ∈ range 58, oH x x_1 * m.γ (2 * x + 1) (2 * x_1 + 1) = ∑ x ∈ range 58, ∑ x_1 ∈ range 58, oH x x_1 * spinRdm₁ 3 f 1 (ph x) (ph x_1)
  simp only [S2,ga,Ga,s2,mul_add,a4,sum_add_distrib] at D
  simp only [no,neg_mul,sum_neg_distrib,sum_add_distrib,show spinCount 6 3 0=3 from rfl,show spinCount 6 3 1=3 from rfl,Nat.cast_ofNat] at A
  --> A : 3 * -0.53045 * 1 - -∑ x ∈ range 58, ∑ x_1 ∈ range 58, oH x x_1 * spinRdm₁ 3 f 0 (ph x) (ph x_1) + (3 * -0.53045 * 1 - -∑ x ∈ range 58, ∑ x_1 ∈ range 58, oH x x_1 * spinRdm₁ 3 f 1 (ph x) (ph x_1)) ≤ ∑ x, (∫ (x_1 : Config 6), gradSqOf x f x_1) / 2 + ∑ x, ∫ (x_1 : Config 6), v1 (x_1 x) * f x_1 ^ 2
  have i1 (i:Fin 6) : Integrable fun x:Config 6=>v1 (x i)*f x^2 := by have:=wv1; /-> this : Weight v1 -/ fun_prop
  have i2 (i j:Fin 6) (h:j∈Iio i) : Integrable fun x:Config 6=>v2 ![x i,x j]*f x^2 := by
    have k (v:Config 6→ℝ) (h:Weight v) : Integrable fun x=>v x*f x^2 := by fun_prop
    exact k _ (wvv (mem_Iio.1 h).ne')
  have i0 : Integrable fun x=>k0*f x^2 := by fun_prop
  have j1 := integrable_finsetSum univ fun i _=>i1 i
  --> j1 : Integrable (fun a => ∑ i, v1 (a i) * f a ^ 2) volume
  have j2 i (_:i∈univ) := integrable_finsetSum _ (i2 i)
  --> j2 : ∀ i ∈ univ, Integrable (fun a => ∑ i_1 < i, v2 ![a i, a i_1] * f a ^ 2) volume
  have j3 := integrable_finsetSum _ j2
  --> j3 : Integrable (fun a => ∑ i, ∑ i_1 < i, v2 ![a i, a i_1] * f a ^ 2) volume
  have V := integral_mono (g:=fun x=>(molecule 6 3 (dilated 0.83 nuclei)).potential x*f x^2) ((i0.add j1).add j3) (by fun_prop) fun x=>by
    --> x : Fin 6 → Space
    --> ⊢ (((fun x => k0 * f x ^ 2) + fun a => ∑ i, v1 (a i) * f a ^ 2) + fun a => ∑ i, ∑ i_1 < i, v2 ![a i, a i_1] * f a ^ 2) x ≤ (fun x => ….potential x * f x ^ 2) x
    simpa only [Pi.add_apply,add_mul,sum_mul] using mul_le_mul_of_nonneg_right (ons x) (sq_nonneg (f x))
  --> V : ∫ (x : Fin 6 → Space), (((fun x => k0 * f x ^ 2) + fun a => ∑ i, v1 (a i) * f a ^ 2) + fun a => ∑ i, ∑ i_1 < i, v2 ![a i, a i_1] * f a ^ 2) x ≤ ∫ (x : Fin 6 → Space), (molecule 6 3 (dilated 0.83 nuclei)).potential x * f x ^ 2
  rw [integral_add' (i0.add j1) j3,integral_add' i0 j1,integral_const_mul,no,integral_finsetSum _ fun i _=>i1 i,integral_finsetSum _ j2] at V
  --> V : (k0 * 1 + ∑ i, ∫ (a : Config 6), v1 (a i) * f a ^ 2) + ∑ i, ∫ (a : Config 6), … ≤ …
  simp only [fun i=>integral_finsetSum _ (i2 i)] at V
  --> V : … + ∑ x, ∑ i < x, ∫ (a : Config 6), v2 ![a x, a i] * f a ^ 2 ≤ …
  have F : -pB≤nuclearRepulsion (dilated 0.83 nuclei)-s0-5.4777-1.71*Real.exp (-0.11664) := by
    rw [dil,nuclearRepulsion_nucleiOf]; /-> ⊢ -pB ≤ ∑ a ∈ range 3, ∑ b ∈ range a, nZ a * nZ b / √(∑ k ∈ range 3, (0.83 * nX a k - 0.83 * nX b k) ^ 2) - s0 - 5.4777 - 1.71 * Real.exp (-0.11664) -/ exact P.2.2.2.2.1
  rw [energy_eq (Weight.molecule _ _) tf]
  --> ⊢ -pB ≤ ∑ i, (∫ (x : Config 6), gradSqOf i f x) / (2 * ….mass i) + ∫ (x : Fin 6 → Space), (molecule 6 3 (dilated 0.83 nuclei)).potential x * f x ^ 2
  simp only [show ∀ l i,(molecule 6 3 l).mass i=1 from fun _ _=>rfl,mul_one]
  --> ⊢ -pB ≤ ∑ x, (∫ (x_1 : Config 6), gradSqOf x f x_1) / 2 + …
  unfold k0 at V
  --> V : ((nuclearRepulsion (dilated 0.83 nuclei) - 2.295 - 1.71 * Real.exp (-0.11664)) * 1 + …) + … ≤ …
  linarith only [A,B,D,a0,a1,V,F]
end LL
end
end

-- Module Main
theorem Facts.Up (h : _root_.Facts) : Up.Facts :=
  ⟨h.1, h.2.1, h.2.2.1, h.2.2.2.1, h.2.2.2.2.1, trivial⟩
theorem Facts.One (h : _root_.Facts) : One.Facts := …  -- left out, as it's much like another proof
theorem Facts.Two (h : _root_.Facts) : Two.Facts := …  -- left out, as it's much like another proof
theorem Facts.Sdp (h : _root_.Facts) : Sdp.Facts := …  -- left out, as it's much like another proof
theorem Facts.Pair (h : _root_.Facts) : Pair.Facts := …  -- left out, as it's much like another proof
section
theorem main : Facts → Claim (-17.98728) ∧ ¬Claim (-17.7691999) := by
  intro h
  --> h : Facts
  have u : ∀ x∈curve '' Set.Icc 0.83 1.2,x≤ -Numerics.uB := Set.forall_mem_image.2 fun t=>UU.upper h.Up t
  have m : curve 0.83∈curve '' Set.Icc 0.83 1.2 := ⟨_,by norm_num,rfl⟩
  refine ⟨(LL.lower h.One h.Two h.Sdp h.Pair).trans (le_csSup ⟨_,u⟩ m),fun c=>?_⟩
  --> c : Claim (-17.7691999)  ⊢ False
  have := le_trans c (csSup_le ⟨_,m⟩ u)
  --> this : -17.7691999 ≤ -Numerics.uB
  norm_num [Numerics.uB] at this
end
```
